# Energy of BeN⁴⁺ with its nuclei 2.7 bohr apart: bounds proved in Lean

## Problem

I want rigorous lower and upper bounds on the ground-state energy of BeN⁴⁺ with its nuclei 2.7 bohr apart, in hartree. It has 7 electrons, whose total spin is free. The Hamiltonian is the nonrelativistic Coulomb one, with fixed point nuclei, and the energy includes their repulsion. The Lean file below gives their positions in bohr.

## Result

The exact value is between -65.355243 and -65.248034. The bounds differ by 0.16% of the size of the lower one.

## The claim in Lean 4

```lean
import Mathlib

open MeasureTheory

abbrev Space := EuclideanSpace ℝ (Fin 3)

/-- `N` quantum particles: their masses, their potential energy, and a condition on their wave function. -/
structure Particles (N : ℕ) where
  mass : Fin N → ℝ
  potential : (Fin N → Space) → ℝ
  Allowed : ((Fin N → Space) → ℝ) → Prop

def Particles.IsState {N : ℕ} (S : Particles N) (ψ : (Fin N → Space) → ℝ) : Prop :=
  ContDiff ℝ (⊤ : ℕ∞) ψ ∧ HasCompactSupport ψ ∧ S.Allowed ψ ∧ ∫ x, ψ x ^ 2 = 1

noncomputable def kinetic {N : ℕ} (mass : Fin N → ℝ) (ψ : (Fin N → Space) → ℝ)
    (x : Fin N → Space) : ℝ :=
  ∑ i, ∑ k, fderiv ℝ ψ x (Pi.single i (EuclideanSpace.single k 1)) ^ 2 / (2 * mass i)

noncomputable def Particles.energy {N : ℕ} (S : Particles N) (ψ : (Fin N → Space) → ℝ) : ℝ :=
  ∫ x, (kinetic S.mass ψ x + S.potential x * ψ x ^ 2)

noncomputable def Particles.groundEnergy {N : ℕ} (S : Particles N) : ℝ :=
  sInf (S.energy '' {ψ | S.IsState ψ})

/-- The Pauli principle for electrons, of which the first `up` have spin up and the rest spin down. -/
def Pauli {N : ℕ} (up : ℕ) (ψ : (Fin N → Space) → ℝ) : Prop :=
  ∀ i j : Fin N, i ≠ j → (i.val < up ↔ j.val < up) → ∀ x, ψ (x ∘ Equiv.swap i j) = -ψ x

/-- The Coulomb energy of electrons at `x`, among nuclei given as (charge, position). -/
noncomputable def coulomb {N : ℕ} (nuclei : List (ℝ × Space)) (x : Fin N → Space) : ℝ :=
  ∑ i, ((∑ j ∈ Finset.Iio i, 1 / ‖x i - x j‖) - (nuclei.map fun n => n.1 / ‖x i - n.2‖).sum)

/-- The Coulomb repulsion of the nuclei, with each pair counted once. -/
noncomputable def nuclearRepulsion : List (ℝ × Space) → ℝ
  | [] => 0
  | n :: rest => (rest.map fun m => n.1 * m.1 / ‖n.2 - m.2‖).sum + nuclearRepulsion rest

/-- `N` electrons, `up` of them with spin up, among fixed nuclei. -/
noncomputable def molecule (N up : ℕ) (nuclei : List (ℝ × Space)) : Particles N where
  mass _ := 1
  potential x := coulomb nuclei x + nuclearRepulsion nuclei
  Allowed := Pauli up

/-- The same particles, with a further condition on their wave function. -/
def Particles.restrict {N : ℕ} (S : Particles N) (P : ((Fin N → Space) → ℝ) → Prop) : Particles N :=
  { S with Allowed := fun ψ => S.Allowed ψ ∧ P ψ }

/-- The same particles, with `V` added to their potential energy. -/
def Particles.perturb {N : ℕ} (S : Particles N) (V : (Fin N → Space) → ℝ) : Particles N :=
  { S with potential := fun x => S.potential x + V x }

/-- The energy levels, by the min-max principle. They are counted from 0, with multiplicity. -/
noncomputable def Particles.level {N : ℕ} (S : Particles N) (k : ℕ) : ℝ :=
  sInf {E | ∃ ψ : Fin (k + 1) → (Fin N → Space) → ℝ, ∀ c : Fin (k + 1) → ℝ, ∑ a, c a ^ 2 = 1 →
    S.IsState (∑ a, c a • ψ a) ∧ S.energy (∑ a, c a • ψ a) ≤ E}

noncomputable def mean {N : ℕ} (f ψ : (Fin N → Space) → ℝ) : ℝ :=
  ∫ x, f x * ψ x ^ 2

/-- The value of `A` in the ground state, or its least value if there are several: the lower limit of
`A ψ` as the energy of `ψ` tends to the lowest. -/
noncomputable def Particles.groundValue {N : ℕ} (S : Particles N) (A : ((Fin N → Space) → ℝ) → ℝ) : ℝ :=
  sSup {a | ∃ ε > 0, ∀ ψ, S.IsState ψ → S.energy ψ ≤ S.groundEnergy + ε → a ≤ A ψ}

noncomputable def nuclei : List (ℝ × Space) :=
  [(7, !₂[0, 0, -0.982]), (4, !₂[0, 0, 1.718])]

noncomputable def quantity : ℝ :=
  (molecule 7 4 nuclei).groundEnergy

def Claim (bound : ℝ) : Prop :=
  bound ≤ quantity
```

## Numerical facts

These assertions were checked in ball arithmetic. The proof assumes them, as the proposition `Facts` about exact real numbers, with their definitions in the namespace `Numerics`. A body of `...` stands for an array in the certificate.

```python
bits = 128
# Charge c stands for the angular momentum c - 6. Basis 0 is for the upper bound, and 1 for the lower.
def al(s: Nat, m: Nat, k: Nat) -> Real: ...
def zz(s: Nat, m: Nat, k: Nat) -> Real: ...
def ex(s: Nat, m: Nat, k: Nat) -> Real:
    return max(al(s, m, k), 0.0001)
def am(c: Nat) -> Nat:
    return (c - 6) + (6 - c)
@table(20, 20)
def sb(n: Nat, k: Nat) -> Real:
    return (-1) ** k * choose(n, k)
@table(20)
def fc(n: Nat) -> Real:
    return factorial(n)
@table(13, 13, 13, 13)
def cc(a: Nat, c: Nat, n: Nat, i: Nat) -> Real:
    return choose(c, i) * choose(a, n - i)
@table(8)
def gm(i: Nat) -> Real:
    return 1 if i == 0 else (0 if i == 1 else (real(i) - 1) / 2 * gm(i - 2))
@table(20)
def odd(k: Nat) -> Real:
    return 1 / (2 * real(k) + 1)
def bz(d: Nat, k: Nat, x: Real, e: Real, f: Real) -> Real:
    return f if d == 0 else (x * bz(d - 1, k + 1, x, e, f) + e) * odd(k)
def bu(k: Nat, y: Real, e: Real, f: Real) -> Real:
    return f if k == 0 else (real(2 * k - 1) * bu(k - 1, y, e, f) - e) * y
sp2 = sqrt(pi) / 2
pp5 = 2 * pi ** 2 * sqrt(pi)
# Two-electron integrals of 1/r (k = 0) or r (k = 2)
def er(k: Nat, two: Nat, a: Nat, b: Nat, c: Nat, e: Nat, P: Real, Q: Real, D: Real) -> Real:
    N = a + c
    ir = (P + Q) / (P * Q)
    x = D / ir
    x2 = x + x
    ee = exp(-x)
    up = 1 if real(N + k) < 31.7 * x + 0.99 and 0.001 < x else 0
    y = x2 if up == 0 else 1 / x2
    sx = sqrt(x)
    f = boys(N + k, x) if up == 0 else sp2 * erf(sx) / sx
    ta = -P / Q
    tb = Q / P
    @table(N + k + 1)
    def F(i: Nat) -> Real:
        return bz(N + k - i, i, y, ee, f) if up == 0 else bu(i, y, ee, f)
    @table(N + k + 1)
    def J(n: Nat) -> Real:
        return sum(sb(n, i) * F(i) for i in range(n + 1))
    @table(N + 1)
    def pw(i: Nat) -> Real:
        return ta ** i
    def cf(u: Nat, v: Nat, n: Nat) -> Real:
        return sum(cc(u, v, n, i) * pw(i) for i in range(min(n, v) + 1))
    return pp5 / (P * Q * sqrt(P + Q) * (P + Q) ** N) * sum(
        (cf(a, c, n) * cf(b, e, n) + (0 if two == 0 else sb(N, n) ** 2 * pw(n))) * tb ** n * fc(N - n) * fc(n)
        * (J(n) if k == 0 else (n + 1.5) * ir * J(n + 1) + D * J(n + 2)) for n in range(N + 1))
def kk(a: Real, y: Real, b: Real, z: Real) -> Real:
    return exp(-(a * b / (a + b) * (y - z) ** 2))
def cen(a: Real, y: Real, b: Real, z: Real) -> Real:
    return (a * y + b * z) / (a + b)
@table(2, 7, 104, 7, 104)
def tK(s: Nat, m: Nat, i: Nat, n: Nat, j: Nat) -> Real:
    return kk(ex(s, m, i), zz(s, m, i), ex(s, n, j), zz(s, n, j))
@table(2, 7, 104, 7, 104)
def tC(s: Nat, m: Nat, i: Nat, n: Nat, j: Nat) -> Real:
    return cen(ex(s, m, i), zz(s, m, i), ex(s, n, j), zz(s, n, j))
def e4(s: Nat, two: Nat, a: Nat, i: Nat, b: Nat, j: Nat, c: Nat, k: Nat, d: Nat, l: Nat) -> Real:
    return tK(s, am(a), i, am(c), k) * tK(s, am(b), j, am(d), l) * er(2 * s, two,
        (6 - a) + (c - 6), (a - 6) + (6 - c), (6 - b) + (d - 6), (b - 6) + (6 - d),
        ex(s, am(a), i) + ex(s, am(c), k), ex(s, am(b), j) + ex(s, am(d), l),
        (tC(s, am(a), i, am(c), k) - tC(s, am(b), j, am(d), l)) ** 2)

# One-electron integrals of r^(k-1), about the point 0
def JJ(n: Nat, x: Real) -> Real:
    return sum(sb(n, i) * boys(i, x) for i in range(n + 1))
def mo(k: Nat, a: Nat, c: Nat, p: Real, P: Real, i: Nat) -> Real:
    return (2 * pi / p if k == 0 else pi / p * sqrt(pi / p)) * fc(a) / p ** a * choose(c, i) * gm(i) * P ** (c - i) / p ** (i // 2)
def po(ty: Nat, m: Nat, a: Real, z: Real, u: Nat) -> Real:
    return 1 if ty == 0 else (2.42 + a * (2 * real(m) + 3) - 2 * a ** 2 * z ** 2 if u == 0 else (4 * a ** 2 * z if u == 1 else -2 * a ** 2))
def g1(k: Nat, m: Nat, ty: Nat, a: Real, y: Real, tz: Nat, b: Real, z: Real) -> Real:
    p = a + b
    P = cen(a, y, b, z)
    N = m + 2 * ty + 2 * tz + k
    x = p * P ** 2
    ee = exp(-x)
    f = 0 if k == 1 else boys(N, x)
    @table(0 if k == 1 else N + 1)
    def F(i: Nat) -> Real:
        return bz(N - i, i, x + x, ee, f)
    @table(N + 1)
    def J(n: Nat) -> Real:
        return 1 if k == 1 else sum(sb(n, i) * F(i) for i in range(n + 1))
    def M(u: Nat, c: Nat) -> Real:
        return sum((mo(k % 2, u, c, p, P, i) * J(u + (c - i) + i // 2) if i % 2 == 0 else 0) for i in range(c + 1))
    def W(u: Nat, c: Nat) -> Real:
        return M(u + 1, c) + M(u, c + 2) if k == 2 else M(u, c)
    return kk(a, y, b, z) * sum(po(ty, m, a, y, u) * po(tz, m, b, z, v) * W(m + u // 3 + v // 3, u % 3 + v % 3) for u in range(3 * ty + 1) for v in range(3 * tz + 1))
def zc(t: Nat) -> Real:
    return -0.982 if t == 0 else 1.718
def gd(s: Nat, t: Nat, k: Nat, m: Nat, ty: Nat, i: Nat, tz: Nat, j: Nat) -> Real:
    return g1(k, m, ty, ex(s, m, i), zz(s, m, i) - zc(t), tz, ex(s, m, j), zz(s, m, j) - zc(t))
def dl(i: Nat, j: Nat) -> Real:
    return 1 if i == j else 0

# Index sets: s for the primitives of basis s, s + 2 for its orbitals
def tot(s: Nat) -> Nat: ...
def cn(s: Nat, m: Nat) -> Nat: ...
def fo(s: Nat, c: Nat) -> Nat: ...
def ch(s: Nat, i: Nat) -> Nat: ...
def lo(s: Nat, i: Nat) -> Nat: ...
assert all(ch(s, i) < 13 and lo(s, i) < cn(s, am(ch(s, i))) and fo(s, ch(s, i)) + lo(s, i) == i for s in range(4) for i in range(tot(s)))
assert all(ch(s, fo(s, c) + k) == c and lo(s, fo(s, c) + k) == k and fo(s, c) + k < tot(s) for s in range(4) for c in range(13) for k in range(cn(s, am(c))))
# Gram-Schmidt.
def c0(s: Nat, m: Nat, p: Nat, k: Nat) -> Real: ...
@table(2, 7, 50, 50)
def Sm(s: Nat, m: Nat, i: Nat, j: Nat) -> Real:
    return gd(s, 0, 1, m, 0, i, 0, j)
@table(2, 7, 50, 50)
def Sc(s: Nat, m: Nat, p: Nat, q: Nat) -> Real:
    return sum(c0(s, m, p, i) * sum(c0(s, m, q, j) * Sm(s, m, i, j) for j in range(cn(s, m))) for i in range(cn(s, m)))
@table(2, 7, 40, 40)
def gs(s: Nat, m: Nat, p: Nat, k: Nat) -> Real:
    return (dl(p, k) - sum(sum(gs(s, m, q, i) * Sc(s, m, i, p) for i in range(cn(s + 2, m)))
        / sum(gs(s, m, q, i) * Sc(s, m, i, q) for i in range(cn(s + 2, m))) * gs(s, m, q, k) for q in range(p))) if p < cn(s + 2, m) else 0
def gn(s: Nat, m: Nat, p: Nat) -> Real:
    return sum(gs(s, m, p, i) * Sc(s, m, i, p) for i in range(cn(s + 2, m)))
assert all(0 < gn(s, m, p) for s in range(2) for m in range(7) for p in range(cn(s + 2, m)))
@table(2, 7, 40, 104)
def co(s: Nat, m: Nat, p: Nat, k: Nat) -> Real:
    return sum(gs(s, m, p, i) * c0(s, m, i, k) for i in range(cn(s + 2, m))) / sqrt(gn(s, m, p)) if p < cn(s + 2, m) and k < cn(s, m) else 0
def t0(s: Nat, i: Nat, j: Nat, k: Nat, l: Nat) -> Real:
    d = ch(s, i) + ch(s, j) - ch(s, k)
    return e4(s, 0, ch(s, i), lo(s, i), ch(s, j), lo(s, j), ch(s, k), lo(s, k), d, l) if l < cn(s, am(d)) and j <= i and k <= i and fo(s, d) + l <= i else 0

# UPPER BOUND
def nd() -> Nat: ...
def dt(I: Nat, i: Nat) -> Nat: ...
def dc(I: Nat) -> Real: ...
def pm(t: Nat, i: Nat) -> Nat: ...
def sg(t: Nat) -> Real: ...
def mu(t: Nat, u: Nat) -> Nat: ...
def sw(i: Nat, j: Nat) -> Nat: ...
def eU() -> Real: ...
assert all(dt(I, i) < tot(2) for I in range(nd()) for i in range(7))
assert all(pm(t, i) < 7 and pm(t, i) // 4 == i // 4 and all(i == j or pm(t, i) != pm(t, j) for j in range(7)) for t in range(144) for i in range(7))
assert all(mu(t, u) < 144 and sg(mu(t, u)) == sg(t) * sg(u) and all(pm(mu(t, u), i) == pm(t, pm(u, i)) for i in range(7))
    and all(t == v or mu(t, u) != mu(v, u) for v in range(144)) for t in range(144) for u in range(144))
assert all(sg(t) * sg(t) == 1 for t in range(144))
assert all(i == j or i // 4 != j // 4 or (sw(i, j) < 144 and sg(sw(i, j)) == -1 and all(pm(sw(i, j), k) == (j if k == i else (i if k == j else k)) for k in range(7))) for i in range(7) for j in range(7))
@table(7, 50, 50)
def hp(m: Nat, i: Nat, j: Nat) -> Real:
    return gd(0, 0, 1, m, 1, i, 0, j) - 2.42 * Sm(0, m, i, j) - 7 * gd(0, 0, 0, m, 0, i, 0, j) - 4 * gd(0, 1, 0, m, 0, i, 0, j)
@table(tot(2), tot(2))
def ho(p: Nat, q: Nat) -> Real:
    m = am(ch(2, p))
    return sum(co(0, m, lo(2, p), i) * sum(co(0, m, lo(2, q), j) * hp(m, i, j) for j in range(cn(0, m))) for i in range(cn(0, m))) if ch(2, p) == ch(2, q) else 0
@table(nd(), 2, tot(2))
def miss(J: Nat, s: Nat, p: Nat) -> Nat:
    return prod((0 if l // 4 == s and dt(J, l) == p else 1) for l in range(7))
def upper(z: Real) -> Real:
    @table(tot(0), tot(0), tot(0), cn(0, 0))
    def T0(i: Nat, j: Nat, k: Nat, l: Nat) -> Real:
        return t0(0, i, j, k, l)
    def A0(i: Nat, j: Nat, k: Nat, l: Nat) -> Real:
        return T0(i, j, k, lo(0, l)) if j <= i else T0(j, i, l, lo(0, k))
    def B0(i: Nat, j: Nat, k: Nat, l: Nat) -> Real:
        return A0(i, j, k, l) if max(k, l) <= max(i, j) else A0(k, l, i, j)
    @table(tot(0), tot(0), tot(2), cn(0, 0))
    def T1(i: Nat, j: Nat, r: Nat, l: Nat) -> Real:
        c = ch(2, r)
        d = ch(0, i) + ch(0, j) - c
        return sum(co(0, am(c), lo(2, r), k) * B0(i, j, fo(0, c) + k, fo(0, d) + l) for k in range(cn(0, am(c)))) if l < cn(0, am(d)) else 0
    @table(tot(0), tot(0), tot(2), cn(2, 0))
    def T2(i: Nat, j: Nat, r: Nat, u: Nat) -> Real:
        d = ch(0, i) + ch(0, j) - ch(2, r)
        return sum(co(0, am(d), u, l) * T1(i, j, r, l) for l in range(cn(0, am(d)))) if u < cn(2, am(d)) else 0
    @table(tot(0), tot(2), tot(2), cn(2, 0))
    def T3(i: Nat, q: Nat, r: Nat, u: Nat) -> Real:
        c = ch(2, q)
        return sum(co(0, am(c), lo(2, q), k) * T2(i, fo(0, c) + k, r, u) for k in range(cn(0, am(c)))) if u < cn(2, am(ch(0, i) + c - ch(2, r))) else 0
    @table(tot(2), tot(2), tot(2), cn(2, 0))
    def T4(p: Nat, q: Nat, r: Nat, u: Nat) -> Real:
        c = ch(2, p)
        return sum(co(0, am(c), lo(2, p), k) * T3(fo(0, c) + k, q, r, u) for k in range(cn(0, am(c)))) if u < cn(2, am(c + ch(2, q) - ch(2, r))) else 0
    def V4(p: Nat, q: Nat, r: Nat, u: Nat) -> Real:
        return T4(p, q, r, lo(2, u)) if ch(2, p) + ch(2, q) == ch(2, r) + ch(2, u) else 0
    def me(I: Nat, J: Nat, t: Nat) -> Real:
        @table(7)
        def b(i: Nat) -> Nat:
            return 0 if dt(I, i) == dt(J, pm(t, i)) else 1
        n = sum(b(i) for i in range(7))
        return (z if n == 0 else 0) + sum((ho(dt(I, i), dt(J, pm(t, i))) if n == b(i) else 0)
            + sum((V4(dt(I, i), dt(I, j), dt(J, pm(t, i)), dt(J, pm(t, j))) if n == b(i) + b(j) else 0) for j in range(i)) for i in range(7))
    return sum(dc(J) * sum((0 if 2 < sum(miss(J, i // 4, dt(I, i)) for i in range(7)) else dc(I) * sum(
        (0 if 2 < sum((0 if dt(I, i) == dt(J, pm(t, i)) else 1) for i in range(7)) else sg(t) * me(I, J, t)) for t in range(144))) for I in range(nd())) for J in range(nd()))
assert show(upper(28 / 2.7 - eU())) < 0

# LOWER BOUND. The one-electron operator
def nf(m: Nat) -> Nat: ...
def nb(m: Nat) -> Nat: ...
def nh(m: Nat) -> Nat: ...
def ph(t: Nat, m: Nat, h: Nat, k: Nat) -> Real: ...
def uu(t: Nat, m: Nat, i: Nat, k: Nat) -> Real: ...
def sd(m: Nat, i: Nat, k: Nat) -> Real: ...
def hx(m: Nat, i: Nat, k: Nat) -> Real: ...
def hP(m: Nat, p: Nat, q: Nat) -> Real: ...
def ua(j: Nat, m: Nat, s: Nat, k: Nat) -> Real: ...
def ub(j: Nat, m: Nat, s: Nat, k: Nat) -> Real: ...
assert all(cn(1, m) <= nb(m) and nb(m) <= nf(m) for m in range(7))
assert sum(nh(am(c)) for c in range(13)) == 91
def nr(m: Nat) -> Nat:
    return nb(m) + 2 * nh(m)
def aw(t: Nat) -> Real:
    return 7 / 11 if t == 0 else 4 / 11
@table(3, 2, 7, 2 * nf(0), 2 * nf(0))
def G1(k: Nat, t: Nat, m: Nat, i: Nat, j: Nat) -> Real:
    n = nf(m)
    return gd(1, t, k, m, i // n, i % n, j // n, j % n) if j <= i and i < 2 * n and j < (2 * n if k == 2 else n) and (0 < k or i < n) else 0
def G2(k: Nat, t: Nat, m: Nat, i: Nat, j: Nat) -> Real:
    return G1(k, t, m, i, j) if j <= i else G1(k, t, m, j, i)
def Qm(t: Nat, m: Nat, i: Nat, j: Nat) -> Real:
    return G2(1, t, m, nf(m) + i, j) - 15.4 * G2(0, t, m, i, j)
@table(2, 7, nr(0), 2 * nf(0))
def ss(t: Nat, m: Nat, i: Nat, k: Nat) -> Real:
    return (11 / 7 if t == 0 else -11 / 4) * sd(m, i, k) + (hx(m, i, k) if k < nb(m) else 0) - (0 if k < nf(m) else uu(t, m, i, k - nf(m)))
@table(2, 7, nr(0), 2 * nf(0))
def pQp1(t: Nat, m: Nat, j: Nat, k: Nat) -> Real:
    return sum(ph(t, m, j, l) * Qm(t, m, k, l) for l in range(nf(m))) if j < nh(m) and k < nf(m) else 0
@table(2, 7, nr(0), nr(0))
def pQp(t: Nat, m: Nat, i: Nat, j: Nat) -> Real:
    return sum(ph(t, m, i, k) * pQp1(t, m, j, k) for k in range(nf(m))) if i < nh(m) and j < nh(m) else 0
@table(2, 7, nr(0), 2 * nf(0))
def pQu1(t: Nat, m: Nat, j: Nat, k: Nat) -> Real:
    return sum(uu(t, m, j, l) * Qm(t, m, k, l) for l in range(nf(m))) if j < nr(m) and k < nf(m) else 0
@table(2, 7, nr(0), nr(0))
def pQu(t: Nat, m: Nat, i: Nat, j: Nat) -> Real:
    return sum(ph(t, m, i, k) * pQu1(t, m, j, k) for k in range(nf(m))) if i < nh(m) and j < nr(m) else 0
@table(2, 7, nr(0), 2 * nf(0))
def uQu1(t: Nat, m: Nat, j: Nat, k: Nat) -> Real:
    return sum(uu(t, m, j, l) * Qm(t, m, k, l) for l in range(nf(m))) if j < nr(m) and k < nf(m) else 0
@table(2, 7, nr(0), nr(0))
def uQu(t: Nat, m: Nat, i: Nat, j: Nat) -> Real:
    return sum(uu(t, m, i, k) * uQu1(t, m, j, k) for k in range(nf(m))) if i < nr(m) and j < nr(m) else 0
@table(2, 7, nr(0), 2 * nf(0))
def uWu1(t: Nat, m: Nat, j: Nat, k: Nat) -> Real:
    return sum(uu(t, m, j, l) * G2(0, t, m, k, l) for l in range(nf(m))) if j < nr(m) and k < nf(m) else 0
@table(2, 7, nr(0), nr(0))
def uWu(t: Nat, m: Nat, i: Nat, j: Nat) -> Real:
    return sum(uu(t, m, i, k) * uWu1(t, m, j, k) for k in range(nf(m))) if i < nr(m) and j < nr(m) else 0
@table(2, 7, nr(0), 2 * nf(0))
def sSu1(t: Nat, m: Nat, j: Nat, k: Nat) -> Real:
    return sum(uu(t, m, j, l) * G2(1, t, m, k, l) for l in range(nf(m))) if j < nr(m) and k < 2 * nf(m) else 0
@table(2, 7, nr(0), nr(0))
def sSu(t: Nat, m: Nat, i: Nat, j: Nat) -> Real:
    return sum(ss(t, m, i, k) * sSu1(t, m, j, k) for k in range(2 * nf(m))) if i < nr(m) and j < nr(m) else 0
@table(2, 7, nr(0), 2 * nf(0))
def sRs1(t: Nat, m: Nat, j: Nat, k: Nat) -> Real:
    return sum(ss(t, m, j, l) * G2(2, t, m, k, l) for l in range(2 * nf(m))) if j < nr(m) and k < 2 * nf(m) else 0
@table(2, 7, nr(0), nr(0))
def sRs(t: Nat, m: Nat, i: Nat, j: Nat) -> Real:
    return sum(ss(t, m, i, k) * sRs1(t, m, j, k) for k in range(2 * nf(m))) if i < nr(m) and j < nr(m) else 0
assert all(psd(nh(m), lambda i, j: -pQp(t, m, i, j) - dl(i, j)) for t in range(2) for m in range(7))
def rr(t: Nat, m: Nat, h: Nat, i: Nat) -> Real:
    return dl(nb(m) + t * nh(m) + h, i) - pQu(t, m, h, i)
def loss(t: Nat, m: Nat, i: Nat, j: Nat) -> Real:
    return uQu(t, m, i, j) + sum(rr(t, m, h, i) * rr(t, m, h, j) for h in range(nh(m))) + 53.9 * uWu(t, m, i, j) + 7 * sSu(t, m, i, j) + 5 / 22 * sRs(t, m, i, j)
def Ht(m: Nat, i: Nat, j: Nat) -> Real:
    return sum(co(1, m, p, i) * sum(co(1, m, q, j) * hP(m, p, q) for q in range(cn(3, m))) for p in range(cn(3, m))) + sum(ua(v, m, s, i) * ua(v, m, s, j) for v in range(6) for s in range(nb(m)))
assert all(psd(nr(m), lambda i, j: 2 * (hx(m, i, j) if j < nb(m) else 0) - 7 / 11 * loss(0, m, i, j) - 4 / 11 * loss(1, m, i, j) - (Ht(m, i, j) if i < nb(m) and j < nb(m) else 0)) for m in range(7))

# Pair functions in the large basis
def nk() -> Nat: ...
def km(k: Nat) -> Nat: ...
def ka(k: Nat) -> Nat: ...
def kb(k: Nat) -> Nat: ...
def ki(m: Nat, a: Nat, b: Nat) -> Nat: ...
assert all(km(k) < 7 for k in range(nk()))
assert all(ki(m, a, b) < nk() and km(ki(m, a, b)) == m and ((ka(ki(m, a, b)) == a and kb(ki(m, a, b)) == b) or (ka(ki(m, a, b)) == b and kb(ki(m, a, b)) == a)) for m in range(7) for a in range(nb(m)) for b in range(nb(m)))
def rb(m: Nat, a: Nat, b: Nat, n: Nat, c: Nat, d: Nat) -> Real:
    return e4(1, 1, 6 + m, a, 6 - m, b, 6 + n, c, 6 - n, d) + e4(1, 1, 6 + m, a, 6 - m, b, 6 + n, d, 6 - n, c)
@table(nk(), nk())
def TB(k: Nat, l: Nat) -> Real:
    return rb(km(k), ka(k), kb(k), km(l), ka(l), kb(l)) if l <= k else 0
@table(6, nk())
def Uk(j: Nat, k: Nat) -> Real:
    return sum(((0.5 if m == 0 else 1) * sum(ua(j, m, s, a) * ub(j, m, s, b) for s in range(nb(m))) if ki(m, a, b) == k else 0) for m in range(7) for a in range(nb(m)) for b in range(nb(m)))
@table(nk(), 6)
def RU(k: Nat, j: Nat) -> Real:
    return sum(Uk(j, l) * (TB(k, l) if l <= k else TB(l, k)) for l in range(nk()))
@table(6, 6)
def URU(i: Nat, j: Nat) -> Real:
    return sum(Uk(i, k) * (4 * RU(k, j)) for k in range(nk()))
@table(6)
def pen(j: Nat) -> Real:
    return sum(sum(ub(j, am(c), s, a) * sum(ub(j, am(c), s, b) * G2(1, 0, am(c), a, b) for b in range(nb(am(c)))) for a in range(nb(am(c)))) for c in range(13) for s in range(nb(am(c))))
assert all(0 < pen(j) for j in range(6))
@table(tot(3), tot(3), 6)
def PU(p: Nat, q: Nat, j: Nat) -> Real:
    m = am(ch(3, p))
    return sum(co(1, m, lo(3, p), a) * sum(co(1, m, lo(3, q), b) * RU(ki(m, a, b), j) for b in range(cn(1, m))) for a in range(cn(1, m))) if ch(3, p) + ch(3, q) == 12 else 0
# Left out here: 32 repetitive lines, which define T0, A0, B0, T1, T2, T3, T4, V4, bn, bp, bq, bi.

def tt(k: Nat, j: Nat) -> Real: ...
def cv(i: Nat) -> Real: ...
def cb(e: Nat, b: Nat) -> Nat: ...
def cx(b: Nat, k: Nat) -> Nat: ...
def cs(b: Nat, k: Nat) -> Nat: ...
def rk(y: Nat, b: Nat) -> Nat: ...
def fz(y: Nat, p: Nat, q: Nat, t: Nat) -> Real: ...
def f0(b: Nat, t: Nat) -> Real: ...
def fC(p: Nat, q: Nat) -> Real: ...
def zI() -> Real: ...
assert all(bp(b, k) < tot(3) and bq(b, k) < tot(3) and ch(3, bp(b, k)) + ch(3, bq(b, k)) == b and bi(bp(b, k), bq(b, k)) == k for b in range(25) for k in range(bn(b)))
assert all(bi(p, q) < bn(ch(3, p) + ch(3, q)) and bp(ch(3, p) + ch(3, q), bi(p, q)) == p and bq(ch(3, p) + ch(3, q), bi(p, q)) == q for p in range(tot(3)) for q in range(tot(3)))
def tu(b: Nat, k: Nat, j: Nat) -> Real:
    return tt(k, j) if b == 12 else 0
def Re(b: Nat, k: Nat, l: Nat) -> Real:
    return V4(bp(b, k), bq(b, k), bp(b, l), bq(b, l)) + (sum(tt(l, j) * PU(bp(b, k), bq(b, k), j) + tt(k, j) * PU(bp(b, l), bq(b, l), j)
        + tt(l, j) * sum(tt(k, i) * URU(i, j) for i in range(6)) + 2 * pen(j) * (tt(k, j) * tt(l, j)) for j in range(6)) if b == 12 else 0)
def ci(e: Nat, b: Nat, k: Nat, l: Nat) -> Real:
    x = max(cx(b, k), cx(b, l))
    return cv(cb(e, b) + x * (x + 1) // 2 + min(cx(b, k), cx(b, l)))
def bd(b: Nat) -> Nat:
    return (b - 12) + (12 - b)
@table(9, bn(12), bn(12))
def Cm(c: Nat, k: Nat, l: Nat) -> Real:
    b = 12 + c
    return (ci(0, b, k, l) + ci(1, b, k, l) if cs(b, k) == cs(b, l) else ci(0, b, k, l) - ci(1, b, k, l)) if k < bn(b) and l < bn(b) else 0
@table(9, bn(12), bn(12))
def Rm(c: Nat, k: Nat, l: Nat) -> Real:
    return Re(12 + c, max(k, l), min(k, l)) + 0.0000000001 * dl(max(k, l), min(k, l)) if max(k, l) < bn(12 + c) else 0
@table(9, bn(12), bn(12))
def RC(c: Nat, j: Nat, k: Nat) -> Real:
    return sum(Cm(c, j, l) * Rm(c, k, l) for l in range(bn(12 + c))) if j < bn(12 + c) and k < bn(12 + c) else 0
@table(9, bn(12), bn(12))
def CRC(c: Nat, i: Nat, j: Nat) -> Real:
    return sum(Cm(c, i, k) * RC(c, j, k) for k in range(bn(12 + c))) if j <= i and i < bn(12 + c) else 0
def zb(y: Nat, p: Nat, q: Nat) -> Nat:
    return ch(3, p) + ch(3, q) if y == 0 else 12 + ch(3, p) - ch(3, q)
def Z(y: Nat, p: Nat, q: Nat, r: Nat, s: Nat) -> Real:
    return sum(fz(y, p, q, t) * fz(y, r, s, t) for t in range(rk(y, zb(y, p, q)))) if zb(y, p, q) == zb(y, r, s) else 0
def ZC(p: Nat, q: Nat) -> Real:
    return fC(p, q) if ch(3, p) == ch(3, q) else 0
@table(tot(3), tot(3))
def ZD(p: Nat, q: Nat) -> Real:
    return sum(ZC(t, p) * ZC(t, q) for t in range(tot(3)))
def X2(p: Nat, q: Nat, r: Nat, s: Nat) -> Real:
    return Z(0, p, q, r, s) + Z(1, r, p, q, s) - Z(2, r, p, q, s) - 2 * Z(2, s, p, q, r) - ZD(p, r) * dl(q, s) + zI() * (dl(p, r) * dl(q, s))
def X1(q: Nat, s: Nat) -> Real:
    return (sum(Z(0, p, q, s, p) + Z(0, q, p, p, s) - 2 * Z(0, p, q, p, s) - 2 * Z(0, q, p, s, p) + Z(1, p, q, p, s) + 3 * Z(2, p, q, p, s) for p in range(tot(3)))
        + 2 * sum(fz(1, q, s, t) * f0(zb(1, q, s), t) for t in range(rk(1, zb(1, q, s)))) + 6 * ZD(q, s) - 12 * zI() * dl(q, s))
X0 = sum(4 * Z(0, p, q, p, q) - 2 * Z(0, p, q, q, p) for p in range(tot(3)) for q in range(tot(3))) + sum(f0(b, t) ** 2 for b in range(25) for t in range(rk(1, b))) + 42 * zI()
def hO(p: Nat, q: Nat) -> Real:
    return hP(am(ch(3, p)), lo(3, p), lo(3, q)) if ch(3, p) == ch(3, q) else 0
assert 0 <= zI()
assert psd(tot(3), lambda p, q: hO(p, q) - X1(p, q))
@table(tot(3), tot(3), bn(12))
def XT(p: Nat, q: Nat, l: Nat) -> Real:
    b = ch(3, p) + ch(3, q)
    return X2(p, q, bp(b, l), bq(b, l)) if l < bn(b) else 0
def Dm(b: Nat, i: Nat, j: Nat) -> Real:
    return 2 * Cm(bd(b), i, j) - CRC(bd(b), max(i, j), min(i, j)) - (XT(bp(b, i), bq(b, i), j) + XT(bq(b, i), bp(b, i), bi(bq(b, j), bp(b, j))))
assert all(bn(12 + bd(b)) == bn(b) and psd(bn(b), lambda i, j: Rm(bd(b), i, j) - Re(b, i, j)) and psd(bn(b), lambda i, j: Dm(b, i, j)) for b in range(25))
assert show(28 / 2.7 - 7 * 2.42 - X0) >= -65.355243 and eU() <= -65.248034
```

The certificate's arrays, by value or by size: al: 2 × 7 × 397; zz: 2 × 7 × 397; tot = [122, 122, 97, 86]; cn: 4 × 32; fo: 4 × 32; ch: 4 × 200; lo: 4 × 200; c0: 2 × 7 × 50 × 50; nd = 15000; dt: 15000 × 7; dc: 15000; pm: 144 × 7; sg: 144; mu: 144 × 144; sw: 7 × 7; eU = -65.248035; nf = [397, 362, 316, 265, 234, 197, 207]; nb = [102, 72, 49, 32, 19, 10, 4]; nh = [21, 15, 10, 6, 3, 1, 0]; ph: 2 × 7 × 21 × 397; uu: 2 × 7 × 144 × 794; sd: 7 × 144 × 794; hx: 7 × 144 × 102; hP: 7 × 40 × 40; ua: 6 × 7 × 102 × 102; ub: 6 × 7 × 102 × 102; nk = 9889; km: 9889; ka: 9889; kb: 9889; ki: 7 × 102 × 102; bn = [0, 0, 0, 0, 1, 8, 32, 96, 248, 512, 848, 1224, 1458, 1224, 848, 512, 248, 96, 32, 8, 1, 0, 0, 0, 0]; bp: 25 × 1458; bq: 25 × 1458; bi: 86 × 86; tt: 1458 × 6; cv: 1200024; cb: 2 × 25; cx: 25 × 1458; cs: 25 × 1458; rk: 3 × 25; fz: 3 × 86 × 86 × 147; f0: 25 × 900; fC: 86 × 86; zI = 0.42117168207199535.

The calls to `show` printed:

```text
[-1.157989705842301762919474e-5 +/- 3.16e-27]
[-65.35524259825061502618642 +/- 1.50e-24]
```

## Proof

Comments that start with `-->` or `/->` are Lean's own output: what is new in the first goal and its hypotheses before the next tactic, apart from very long entries. In them, … is a subterm that hasn't changed since that goal or hypothesis was last shown.

```lean
noncomputable section
open MeasureTheory Finset Real SchwartzMap LineDeriv ComplexConjugate
set_option maxHeartbeats 1000000
section
def Bd {X} [MeasurableSpace X] (w : X → ℝ) (f : X → ℂ) : Prop := Measurable f ∧ ∃ C : ℝ, 0 ≤ C ∧ ∀ x, ‖f x‖ ≤ C * w x
section
variable {X Y : Type*} [MeasurableSpace X] [MeasurableSpace Y] {w v : X → ℝ} {f g : X → ℂ}
lemma Bd.zero : Bd w (fun _ => 0) := ⟨measurable_const, 0, by simp⟩
lemma Bd.add (h : Bd w f) (k : Bd w g) : Bd w (fun x => f x + g x) := …  -- left out, as it's much like another proof
lemma Bd.mono (h : Bd w f) (K : ℝ) (hK : 0 ≤ K) (k : ∀ x, w x ≤ K * v x) : Bd v f := by
  obtain ⟨a, C, c, h⟩ := h
  --> a : Measurable f;  C : ℝ;  c : 0 ≤ C;  h : ∀ (x : X), ‖f x‖ ≤ C * w x
  exact ⟨a, C*K, by positivity, fun x => by nlinarith [h x, k x]⟩
lemma Bd.eq (h : Bd w f) (k : ∀ x, w x = v x) : Bd v f := h.mono 1 zero_le_one (by simp [k])
lemma Bd.mul (h : Bd w f) (k : Bd v g) : Bd (fun x => w x * v x) (fun x => f x * g x) := by
  obtain ⟨a, C, c, h⟩ := h; obtain ⟨b, D, d, k⟩ := k
  --> a : Measurable f;  C : ℝ;  c : 0 ≤ C;  h : ∀ (x : X), ‖f x‖ ≤ C * w x;  b : Measurable g;  D : ℝ
  --> d : 0 ≤ D;  k : ∀ (x : X), ‖g x‖ ≤ D * v x
  refine ⟨a.mul b, C*D, by positivity, fun x => ?_⟩
  --> x : X  ⊢ ‖(fun x => f x * g x) x‖ ≤ C * D * (fun x => w x * v x) x
  have := mul_le_mul (h x) (k x) (norm_nonneg _) ((norm_nonneg _).trans (h x))
  --> this : ‖f x‖ * ‖g x‖ ≤ C * w x * (D * v x)
  rw [norm_mul]; /-> ⊢ ‖f x‖ * ‖g x‖ ≤ C * D * (fun x => w x * v x) x -/ linarith
lemma Bd.const (c : ℂ) : Bd (fun _ : X => 1) (fun _ => c) := ⟨measurable_const, ‖c‖, by simp⟩
lemma Bd.cmul (h : Bd w f) (c : ℂ) : Bd w (fun x => c * f x) := ((Bd.const c).mul h).eq (by simp)
lemma Bd.sub (h : Bd w f) (k : Bd w g) : Bd w (fun x => f x - g x) := by
  simpa [sub_eq_add_neg] using h.add (k.cmul (-1))
lemma Bd.cj (h : Bd w f) : Bd w (fun x => conj (f x)) := ⟨Complex.continuous_conj.measurable.comp h.1, by simpa using h.2⟩
lemma Bd.comp (h : Bd w f) {e : Y → X} (he : Measurable e) : Bd (fun y => w (e y)) (fun y => f (e y)) := by
  obtain ⟨a, C, c, h⟩ := h; /-> a : Measurable f;  C : ℝ;  c : 0 ≤ C;  h : ∀ (x : X), ‖f x‖ ≤ C * w x -/ exact ⟨a.comp he, C, c, fun _ => h _⟩
def Sp (w : X → ℝ) : Submodule ℂ (X → ℂ) where
  carrier := {f | Bd w f}
  add_mem' := Bd.add
  zero_mem' := Bd.zero
  smul_mem' c _ h := Bd.cmul h c
lemma Bd.sum {ι} (s : Finset ι) {f : ι → X → ℂ} (h : ∀ i, Bd w (f i)) : Bd w (fun x => ∑ i ∈ s, f i x) := by
  rw [← Finset.sum_fn]; /-> ⊢ Bd w (∑ c ∈ s, f c) -/ exact (Sp w).sum_mem fun i _ => h i
lemma Bd.int {μ : Measure X} (h : Bd w f) (k : Integrable w μ) : Integrable f μ := by
  obtain ⟨a, C, c, h⟩ := h; exact (k.const_mul C).mono' a.aestronglyMeasurable (.of_forall h)
lemma Bd.rl (h : Measurable w) (k : ∀ x, 0 ≤ w x) : Bd w (fun x => (w x : ℂ)) :=
  ⟨by fun_prop, 1, by simp [abs_of_nonneg (k _)]⟩
lemma Bd.cm (h : Bd w f) (k : Bd w g) (a : ∀ x, 0 ≤ w x ∧ w x ≤ 1) : Bd w (fun x => conj (f x) * g x) :=
  (h.cj.mul k).mono 1 zero_le_one fun x => by nlinarith [a x]
end
abbrev Sq (V) [AddCommGroup V] [Module ℂ V] := V →ₗ⋆[ℂ] V →ₗ[ℂ] ℂ
def ri (a b : ℂ) : ℝ := (conj a * b).re
lemma ri_eq (a b : ℂ) : ri a b = a.re*b.re+a.im*b.im := by simp [ri]
lemma ri_comm (a b) : ri a b = ri b a := by simp [ri_eq, mul_comm]
lemma ri_nn (a) : 0 ≤ ri a a := by rw [ri_eq]; nlinarith
section
variable {X V : Type*} [MeasureSpace X] [AddCommGroup V] [Module ℂ V]
def Fm (ι : V →ₗ[ℂ] X → ℂ) (ρ : X → ℝ) (h : ∀ f g, Integrable fun x => ρ x * (conj (ι f x) * ι g x)) : Sq V :=
  LinearMap.mk₂'ₛₗ _ _ (fun f g => ∫ x, ρ x * (conj (ι f x) * ι g x))
    (by intros; rw [← integral_add (h _ _) (h _ _)]; congr 1; ext; simp; /-> m₁✝ m₂✝ n✝ : V;  x✝ : X  ⊢ ↑(ρ x✝) * (((starRingEnd ℂ) (ι m₁✝ x✝) + (starRingEnd ℂ) (ι m₂✝ x✝)) * ι n✝ x✝) = ↑(ρ x✝) * ((starRingEnd ℂ) (ι m₁✝ x✝) * ι n✝ x✝) + ↑(ρ x✝) * ((starRingEnd ℂ) (ι m₂✝ x✝) * ι n✝ x✝) -/ ring)
    (by intros; rw [← integral_smul]; congr 1; ext; simp; /-> c✝ : ℂ;  m✝ n✝ : V;  x✝ : X  ⊢ ↑(ρ x✝) * ((starRingEnd ℂ) c✝ * (starRingEnd ℂ) (ι m✝ x✝) * ι n✝ x✝) = (starRingEnd ℂ) c✝ * (↑(ρ x✝) * ((starRingEnd ℂ) (ι m✝ x✝) * ι n✝ x✝)) -/ ring)
    (by intros; rw [← integral_add (h _ _) (h _ _)]; congr 1; ext; simp; /-> m✝ n₁✝ n₂✝ : V;  x✝ : X  ⊢ ↑(ρ x✝) * ((starRingEnd ℂ) (ι m✝ x✝) * (ι n₁✝ x✝ + ι n₂✝ x✝)) = ↑(ρ x✝) * ((starRingEnd ℂ) (ι m✝ x✝) * ι n₁✝ x✝) + ↑(ρ x✝) * ((starRingEnd ℂ) (ι m✝ x✝) * ι n₂✝ x✝) -/ ring)
    (by intros; rw [← integral_smul]; congr 1; ext; simp; /-> c✝ : ℂ;  m✝ n✝ : V;  x✝ : X  ⊢ ↑(ρ x✝) * ((starRingEnd ℂ) (ι m✝ x✝) * (c✝ * ι n✝ x✝)) = c✝ * (↑(ρ x✝) * ((starRingEnd ℂ) (ι m✝ x✝) * ι n✝ x✝)) -/ ring)
lemma Fm_ap (ι : V →ₗ[ℂ] X → ℂ) (ρ h f g) : Fm ι ρ h f g = ∫ x, ρ x * (conj (ι f x) * ι g x) := rfl
lemma Fm_sym (ι : V →ₗ[ℂ] X → ℂ) (ρ h f g) : conj (Fm ι ρ h f g) = Fm ι ρ h g f := by
  simp [Fm_ap, ← integral_conj, mul_comm]
lemma int_re {f : X → ℂ} (h : Integrable f) : (∫ x, f x).re = ∫ x, (f x).re := (integral_re h).symm
lemma Fm_dual (ι : V →ₗ[ℂ] X → ℂ) (ρ : X → ℝ) (hρ : ∀ᵐ x, 0 < ρ x) (h0 h1 h2 f g) :
    2 * (Fm ι (fun _ => 1) h1 f g).re - (Fm ι ρ h2 f f).re ≤ (Fm ι (fun x => (ρ x)⁻¹) h0 g g).re := by
  have I {f : X → ℂ} (h : Integrable f) : Integrable fun x => (f x).re := h.re
  simp only [Fm_ap]
  --> ⊢ 2 * (∫ (x : X), ↑1 * ((starRingEnd ℂ) (ι f x) * ι g x)).re - (∫ (x : X), ↑(ρ x) * ((starRingEnd ℂ) (ι f x) * ι f x)).re ≤ (∫ (x : X), ↑(ρ x)⁻¹ * ((starRingEnd ℂ) (ι g x) * ι g x)).re
  rw [int_re (h0 _ _), int_re (h1 _ _), int_re (h2 _ _), ← integral_const_mul, ← integral_sub ((I (h1 _ _)).const_mul _) (I (h2 _ _))]
  --> ⊢ ∫ (a : X), 2 * (↑1 * ((starRingEnd ℂ) (ι f a) * ι g a)).re - (↑(ρ a) * ((starRingEnd ℂ) (ι f a) * ι f a)).re ≤ ∫ (x : X), (↑(ρ x)⁻¹ * ((starRingEnd ℂ) (ι g x) * ι g x)).re
  refine integral_mono_ae (((I (h1 _ _)).const_mul _).sub (I (h2 _ _))) (I (h0 _ _)) (hρ.mono fun x h => ?_)
  --> x : X;  h : 0 < ρ x  ⊢ (fun a => …) x ≤ (fun x => …) x
  simp only [Complex.re_ofReal_mul]
  --> ⊢ 2 * (1 * ((starRingEnd ℂ) (ι f x) * ι g x).re) - ρ x * ((starRingEnd ℂ) (ι f x) * ι f x).re ≤ (ρ x)⁻¹ * ((starRingEnd ℂ) (ι g x) * ι g x).re
  rw [le_inv_mul_iff₀ h]; simp
  --> ⊢ ρ x * (2 * ((ι f x).re * (ι g x).re + (ι f x).im * (ι g x).im) - ρ x * ((ι f x).re * (ι f x).re + (ι f x).im * (ι f x).im)) ≤ (ι g x).re * (ι g x).re + (ι g x).im * (ι g x).im
  nlinarith [sq_nonneg (ρ x * (ι f x).re - (ι g x).re), sq_nonneg (ρ x * (ι f x).im - (ι g x).im)]
end
def wt (x : Space) : ℝ := ((1+‖x‖)^5)⁻¹
lemma wt_pos (x) : 0 < wt x := by unfold wt; positivity
lemma wt_b (x) : 0 ≤ wt x ∧ wt x ≤ 1 := ⟨(wt_pos x).le, inv_le_one_of_one_le₀ (one_le_pow₀ (by simp))⟩
@[fun_prop] lemma wt_c : Continuous wt := Continuous.inv₀ (by fun_prop) fun x => by positivity
lemma wt_i1 : Integrable fun x => (1+‖x‖) * wt x := by
  refine (integrable_one_add_norm (E := Space) (r := 4) (by simp; norm_num)).congr (.of_forall fun x => ?_)
  --> x : Space  ⊢ (fun x => (1 + ‖x‖) ^ (-4)) x = (fun x => (1 + ‖x‖) * wt x) x
  have : 0 < 1+‖x‖ := by positivity
  simp only [wt]; rw [rpow_neg this.le]; norm_cast; /-> ⊢ ((1 + ‖x‖) ^ 4)⁻¹ = (1 + ‖x‖) * ((1 + ‖x‖) ^ 5)⁻¹ -/ field_simp
lemma wt_i : Integrable wt := wt_i1.mono' wt_c.aestronglyMeasurable (.of_forall fun x => by
  --> ⊢ ‖wt x‖ ≤ (1 + ‖x‖) * wt x
  rw [norm_of_nonneg (wt_b x).1]; /-> ⊢ wt x ≤ (1 + ‖x‖) * wt x -/ nlinarith [wt_pos x, norm_nonneg x])
def kr (k : ℕ) (x : Space) : ℝ := match k with | 0 => ‖x‖⁻¹ | 1 => 1 | _ => ‖x‖
@[fun_prop] lemma kr_m (k) : Measurable (kr k) := by rcases k with _|_|k <;> unfold kr <;> simp only <;> fun_prop
lemma kr_nn (k x) : 0 ≤ kr k x := by unfold kr; /-> ⊢ 0 ≤ match k with | 0 => ‖x‖⁻¹ | 1 => 1 | x_1 => ‖x‖ -/ split <;> positivity
lemma kr_sub (k x y) : kr k (x-y) = kr k (y-x) := by unfold kr; /-> ⊢ (match k with | 0 => ‖x - y‖⁻¹ | 1 => 1 | x_1 => ‖x - y‖) = match k with | 0 => ‖y - x‖⁻¹ | 1 => 1 | x_1 => ‖y - x‖ -/ rw [norm_sub_rev]
lemma kr_le (k) : ∃ s : Space → ℝ, Integrable s ∧ ∀ x y, kr k (x-y) * wt x ≤ s (x-y) + (1+‖x‖)*wt x*(1+‖y‖) := by
  refine ⟨(Metric.ball 0 1).indicator (kr 0), ?_, fun x y => ?_⟩
  --> ⊢ Integrable ((Metric.ball 0 1).indicator (kr 0)) volume
  · rw [integrable_indicator_iff measurableSet_ball]
    --> ⊢ IntegrableOn (kr 0) (Metric.ball 0 1) volume
    exact integrableOn_ball_of_norm_le_rpow (C := 1) (α := 1) (by simp) (by simp) (by simp [kr, rpow_neg_one]) (kr_m 0).aestronglyMeasurable
  --> x y : Space
  --> ⊢ kr k (x - y) * wt x ≤ (Metric.ball 0 1).indicator (kr 0) (x - y) + (1 + ‖x‖) * wt x * (1 + ‖y‖)
  have a := Set.indicator_nonneg (s := Metric.ball 0 1) (fun x _ => kr_nn 0 x) (x-y)
  --> a : 0 ≤ (Metric.ball 0 1).indicator (kr 0) (x - y)
  have b := norm_nonneg x; have c := norm_nonneg y; have d := wt_b x; have e := mul_nonneg b c
  --> b : 0 ≤ ‖x‖;  c : 0 ≤ ‖y‖;  d : 0 ≤ wt x ∧ wt x ≤ 1;  e : 0 ≤ ‖x‖ * ‖y‖
  have : kr k (x-y) ≤ (Metric.ball 0 1).indicator (kr 0) (x-y) + (1+‖x‖)*(1+‖y‖) := by
    rcases k with _|_|k
    --> ⊢ kr 0 (x - y) ≤ (Metric.ball 0 1).indicator (kr 0) (x - y) + (1 + ‖x‖) * (1 + ‖y‖)
    · by_cases h : x-y ∈ Metric.ball 0 1
      --> h : x - y ∈ Metric.ball 0 1
      · rw [Set.indicator_of_mem h]; /-> ⊢ kr 0 (x - y) ≤ kr 0 (x - y) + (1 + ‖x‖) * (1 + ‖y‖) -/ linarith
      --> h : x - y ∉ Metric.ball 0 1
      · have : kr 0 (x-y) ≤ 1 := inv_le_one_of_one_le₀ (by simpa using h)
        linarith
    --> ⊢ kr (0 + 1) (x - y) ≤ (Metric.ball 0 1).indicator (kr 0) (x - y) + (1 + ‖x‖) * (1 + ‖y‖)
    · change (1:ℝ) ≤ _; /-> ⊢ 1 ≤ (Metric.ball 0 1).indicator (kr 0) (x - y) + (1 + ‖x‖) * (1 + ‖y‖) -/ linarith
    --> ⊢ kr (k + 1 + 1) (x - y) ≤ (Metric.ball 0 1).indicator (kr 0) (x - y) + (1 + ‖x‖) * (1 + ‖y‖)
    · change ‖x-y‖ ≤ _; /-> ⊢ ‖x - y‖ ≤ (Metric.ball 0 1).indicator (kr 0) (x - y) + (1 + ‖x‖) * (1 + ‖y‖) -/ linarith [norm_sub_le x y]
  nlinarith [mul_le_mul_of_nonneg_right this d.1, mul_le_mul_of_nonneg_left d.2 a]
lemma kr_i (k c) : Integrable fun x => kr k (x-c) * wt x := by
  obtain ⟨s, a, b⟩ := kr_le k
  --> s : Space → ℝ;  a : Integrable s volume
  --> b : ∀ (x y : Space), kr k (x - y) * wt x ≤ s (x - y) + (1 + ‖x‖) * wt x * (1 + ‖y‖)
  refine ((a.comp_sub_right c).add (wt_i1.mul_const (1+‖c‖))).mono' (Measurable.aestronglyMeasurable (by fun_prop)) (.of_forall fun x => ?_)
  --> x : Space  ⊢ ‖kr k (x - c) * wt x‖ ≤ ((fun t => s (t - c)) + fun x => (1 + ‖x‖) * wt x * (1 + ‖c‖)) x
  rw [norm_of_nonneg (mul_nonneg (kr_nn _ _) (wt_b x).1)]; /-> ⊢ kr k (x - c) * wt x ≤ ((fun t => s (t - c)) + fun x => (1 + ‖x‖) * wt x * (1 + ‖c‖)) x -/ exact b x c
def w2 (p : Space × Space) := wt p.1 * wt p.2
lemma w2_b (x) : 0 ≤ w2 x ∧ w2 x ≤ 1 := by unfold w2; /-> ⊢ 0 ≤ wt x.1 * wt x.2 ∧ wt x.1 * wt x.2 ≤ 1 -/ constructor <;> nlinarith [wt_b x.1, wt_b x.2]
lemma kr_i2 (k) : Integrable fun p : Space × Space => kr k (p.1-p.2) * w2 p := by
  obtain ⟨s, a, b⟩ := kr_le k
  --> s : Space → ℝ;  a : Integrable s volume
  --> b : ∀ (x y : Space), kr k (x - y) * wt x ≤ s (x - y) + (1 + ‖x‖) * wt x * (1 + ‖y‖)
  refine ((wt_i.convolution_integrand (ContinuousLinearMap.mul ℝ ℝ) a).add (wt_i1.mul_prod wt_i1)).mono' (Measurable.aestronglyMeasurable (by unfold w2; fun_prop)) (.of_forall fun x => ?_)
  --> x : Space × Space
  --> ⊢ ‖kr k (x.1 - x.2) * w2 x‖ ≤ ((fun p => ((ContinuousLinearMap.mul ℝ ℝ) (wt p.2)) (s (p.1 - p.2))) + fun z => (1 + ‖z.1‖) * wt z.1 * ((1 + ‖z.2‖) * wt z.2)) x
  rw [norm_of_nonneg (mul_nonneg (kr_nn _ _) (w2_b x).1)]
  --> ⊢ kr k (x.1 - x.2) * w2 x ≤ …
  simp [w2]; /-> ⊢ kr k (x.1 - x.2) * (wt x.1 * wt x.2) ≤ wt x.2 * s (x.1 - x.2) + (1 + ‖x.1‖) * wt x.1 * ((1 + ‖x.2‖) * wt x.2) -/ nlinarith [mul_le_mul_of_nonneg_right (b x.1 x.2) (wt_b x.2).1]
abbrev S1 := 𝓢(Space, ℂ)
lemma bdS (f : S1) : Bd wt f := by
  refine ⟨f.continuous.measurable, 2^5 * (Finset.Iic (5,0)).sup (fun m => SchwartzMap.seminorm ℝ m.1 m.2) f, by positivity, fun x => ?_⟩
  --> x : Space  ⊢ ‖f x‖ ≤ 2 ^ 5 * ((Iic (5, 0)).sup fun m => SchwartzMap.seminorm ℝ m.1 m.2) f * wt x
  rw [wt, le_mul_inv_iff₀' (by positivity)]
  --> ⊢ (1 + ‖x‖) ^ 5 * ‖f x‖ ≤ 2 ^ 5 * ((Iic (5, 0)).sup fun m => SchwartzMap.seminorm ℝ m.1 m.2) f
  simpa using one_add_le_sup_seminorm_apply (𝕜 := ℝ) (m := (5,0)) (k := 5) (n := 0) le_rfl le_rfl f x
lemma Bd.ik {f} (h : Bd wt f) (k c) : Integrable fun x => kr k (x-c) * f x :=
  ((Bd.rl (by fun_prop) fun _ => kr_nn _ _).mul h).int (kr_i k c)
def cS : S1 →ₗ[ℂ] Space → ℂ := ⟨⟨fun f => f, fun _ _ => rfl⟩, fun _ _ => rfl⟩
def F1 (k : ℕ) (c : Space) : Sq S1 := Fm cS (fun x => kr k (x-c)) fun f g => ((bdS f).cm (bdS g) wt_b).ik k c
lemma F1_ap (k c f g) : F1 k c f g = ∫ x, kr k (x-c) * (conj (f x) * g x) := rfl
def Ov := F1 1 0
lemma Ov_ap (f g) : Ov f g = ∫ x, conj (f x) * g x := by simp [Ov, F1_ap, kr]
lemma F1_sym (k c f g) : conj (F1 k c f g) = F1 k c g f := Fm_sym ..
lemma F1_dual (c f g) : 2 * (Ov f g).re - (F1 2 c f f).re ≤ (F1 0 c g g).re :=
  Fm_dual cS (fun x => ‖x-c‖) ((Measure.ae_ne volume c).mono fun x h => by simpa [sub_eq_zero] using h) _ (fun f g => ((bdS f).cm (bdS g) wt_b).ik 1 0) _ f g
abbrev S2 : Type := Sp w2
def F2 (k : ℕ) : Sq S2 := Fm (Sp w2).subtype (fun x => kr k (x.1-x.2)) fun f g =>
  ((Bd.rl (by fun_prop) fun _ => kr_nn _ _).mul (Bd.cm f.2 g.2 w2_b)).int (kr_i2 k)
lemma F2_ap (k f g) : F2 k f g = ∫ x : Space × Space, kr k (x.1-x.2) * (conj (f.1 x) * g.1 x) := rfl
lemma F2_sym (k f g) : conj (F2 k f g) = F2 k g f := Fm_sym ..
lemma F2_dual (f g) : 2 * (F2 1 f g).re - (F2 2 f f).re ≤ (F2 0 g g).re := by
  refine Fm_dual (Sp w2).subtype (fun x => ‖x.1-x.2‖) ?_ _ _ _ f g
  --> ⊢ ∀ᵐ (x : Space × Space), 0 < ‖x.1 - x.2‖
  refine (Measure.ae_prod_iff_ae_ae (measurableSet_lt (by fun_prop) (by fun_prop))).2 (.of_forall fun c => ?_)
  --> c : Space  ⊢ ∀ᵐ (y : Space), 0 < ‖(c, y).1 - (c, y).2‖
  exact (Measure.ae_ne volume c).mono fun x h => by simpa [sub_eq_zero] using h.symm
def tn : S1 →ₗ[ℂ] S1 →ₗ[ℂ] S2 := LinearMap.mk₂ ℂ (fun f g => ⟨fun x => f x.1 * g x.2, ((bdS f).comp measurable_fst).mul ((bdS g).comp measurable_snd)⟩)
  (by intros; ext; simp; ring) (by intros; ext; simp; ring) (by intros; ext; simp; ring) (by intros; ext; simp; /-> c✝ : ℂ;  m✝ n✝ : S1;  x✝ : Space × Space  ⊢ m✝ x✝.1 * (c✝ * n✝ x✝.2) = c✝ * (m✝ x✝.1 * n✝ x✝.2) -/ ring)
@[simp] lemma tn_ap (f g x) : (tn f g).1 x = f x.1 * g x.2 := rfl
lemma F2_swap (k a b c d) : F2 k (tn a b) (tn c d) = F2 k (tn b a) (tn d c) := by
  simp only [F2_ap]; rw [Measure.volume_eq_prod, ← integral_prod_swap]; congr 1; ext x
  --> x : Space × Space
  --> ⊢ ↑(kr k (x.swap.1 - x.swap.2)) * ((starRingEnd ℂ) (↑((tn a) b) x.swap) * ↑((tn c) d) x.swap) = ↑(kr k (x.1 - x.2)) * ((starRingEnd ℂ) (↑((tn b) a) x) * ↑((tn d) c) x)
  simp [kr_sub k x.2, mul_comm]

def expS {E} [NormedAddCommGroup E] [NormedSpace ℝ E] (g : E → ℝ) (h : g.HasTemperateGrowth) (hb : ∃ K, ∀ x, g x ≤ K - ‖x‖) : 𝓢(E, ℂ) :=
  SchwartzMap.postcompCLM (𝕜 := ℝ) Complex.ofRealCLM ⟨rexp ∘ g, contDiff_exp.comp h.1, fun k n => by
    --> ⊢ ∃ C, ∀ (x : E), ‖x‖ ^ k * ‖iteratedFDeriv ℝ n (rexp ∘ g) x‖ ≤ C
    obtain ⟨K, hK⟩ := hb
    --> K : ℝ;  hK : ∀ (x : E), g x ≤ K - ‖x‖
    obtain ⟨l, C, hC, H⟩ := h.norm_iteratedFDeriv_le_uniform n
    --> l : ℕ;  C : ℝ;  hC : 0 ≤ C;  H : ∀ N ≤ n, ∀ (x : E), ‖iteratedFDeriv ℝ N g x‖ ≤ C * (1 + ‖x‖) ^ l
    refine ⟨n.factorial * (C+1)^n * ((k+l*n).factorial * rexp (K+1)), fun x => ?_⟩
    --> x : E  ⊢ … ≤ ↑n.factorial * (C + 1) ^ n * (↑(k + l * n).factorial * rexp (K + 1))
    have o : 1 ≤ (1+‖x‖)^l := one_le_pow₀ (by simp)
    have a := norm_iteratedFDeriv_comp_le (n := n) contDiff_exp h.1 (mod_cast le_top) x (C := rexp (K-‖x‖)) (D := (C+1)*(1+‖x‖)^l)
      (fun i _ => by simp [norm_iteratedFDeriv_eq_norm_iteratedDeriv, iteratedDeriv_eq_iterate, hK])
      (fun i a b => (H i b x).trans (le_trans (by nlinarith) (le_self_pow₀ (by nlinarith) (by omega))))
    --> a : ‖iteratedFDeriv ℝ n (rexp ∘ g) x‖ ≤ ↑n.factorial * rexp (K - ‖x‖) * ((C + 1) * (1 + ‖x‖) ^ l) ^ n
    have b := Real.pow_div_factorial_le_exp (1+‖x‖) (by positivity) (k+l*n)
    --> b : (1 + ‖x‖) ^ (k + l * n) / ↑(k + l * n).factorial ≤ rexp (1 + ‖x‖)
    rw [div_le_iff₀' (by positivity)] at b
    --> b : (1 + ‖x‖) ^ (k + l * n) ≤ ↑(k + l * n).factorial * rexp (1 + ‖x‖)
    calc _ ≤ (1+‖x‖)^k * (n.factorial * rexp (K-‖x‖) * ((C+1)*(1+‖x‖)^l)^n) := by gcongr; /-> ⊢ ‖x‖ ≤ 1 + ‖x‖ -/ simp
      _ = n.factorial * (C+1)^n * ((1+‖x‖)^(k+l*n) * rexp (K-‖x‖)) := by rw [mul_pow, pow_add, pow_mul]; /-> ⊢ (1 + ‖x‖) ^ k * (↑n.factorial * rexp (K - ‖x‖) * ((C + 1) ^ n * ((1 + ‖x‖) ^ l) ^ n)) = ↑n.factorial * (C + 1) ^ n * ((1 + ‖x‖) ^ k * ((1 + ‖x‖) ^ l) ^ n * rexp (K - ‖x‖)) -/ ring
      _ ≤ n.factorial * (C+1)^n * ((k+l*n).factorial * rexp (1+‖x‖) * rexp (K-‖x‖)) := by gcongr
      _ = _ := by rw [mul_assoc _ (rexp _), ← exp_add]; congr 3; /-> ⊢ 1 + ‖x‖ + (K - ‖x‖) = K + 1 -/ ring⟩
@[simp] lemma expS_ap {E} [NormedAddCommGroup E] [NormedSpace ℝ E] (g : E → ℝ) (h hb x) : expS g h hb x = (rexp (g x) : ℝ) := rfl
@[fun_prop] lemma tg_co {n} (i : Fin n) : Function.HasTemperateGrowth fun x : EuclideanSpace ℝ (Fin n) => x i :=
  (EuclideanSpace.proj (𝕜 := ℝ) i).hasTemperateGrowth
@[fun_prop] lemma tg_cj : Function.HasTemperateGrowth fun z : ℂ => conj z := Complex.conjCLE.hasTemperateGrowth
def cW (x : Space) : ℂ := x 0 + x 1 * Complex.I
@[fun_prop] lemma tg_W : cW.HasTemperateGrowth := by unfold cW; /-> ⊢ Function.HasTemperateGrowth fun x => ↑(x.ofLp 0) + ↑(x.ofLp 1) * Complex.I -/ fun_prop
def rh (x : Space) : ℝ := x 0^2 + x 1^2
lemma nsq (x : Space) : ‖x‖^2 = rh x + x 2^2 := by simp [EuclideanSpace.norm_sq_eq, Fin.sum_univ_three, rh]
lemma rh_W (x) : rh x = ‖cW x‖^2 := by rw [Complex.sq_norm]; simp [cW, rh, Complex.normSq_add_mul_I]
lemma WW (x) : cW x * conj (cW x) = rh x := by simp [rh_W, Complex.mul_conj']
def ax (z : ℝ) : Space := !₂[0,0,z]
def ga (p P : ℝ) (x : Space) := rexp (-p * (rh x + (x 2 - P)^2))
def gaS (p P : ℝ) (h : 0 < p) : S1 := expS (fun x => -p * (rh x + (x 2 - P)^2)) (by unfold rh; fun_prop) ⟨‖ax P‖ + p⁻¹, fun x => by
  --> ⊢ -p * (rh x + (x.ofLp 2 - P) ^ 2) ≤ ‖ax P‖ + p⁻¹ - ‖x‖
  have : rh x + (x 2 - P)^2 = ‖x - ax P‖^2 := by rw [nsq]; /-> ⊢ rh x + (x.ofLp 2 - P) ^ 2 = rh (x - ax P) + (x - ax P).ofLp 2 ^ 2 -/ simp [rh, ax]
  have a := norm_sub_norm_le x (ax P)
  --> a : ‖x‖ - ‖ax P‖ ≤ ‖x - ax P‖
  have b : ‖x - ax P‖ - p * ‖x - ax P‖^2 ≤ p⁻¹ := by
    rw [← one_div, le_div_iff₀ h]; /-> ⊢ (‖x - ax P‖ - p * ‖x - ax P‖ ^ 2) * p ≤ 1 -/ nlinarith [sq_nonneg (p*‖x - ax P‖ - 1/2)]
  rw [this]; /-> ⊢ -p * ‖x - ax P‖ ^ 2 ≤ ‖ax P‖ + p⁻¹ - ‖x‖ -/ linarith⟩
lemma gaS_ap (p P h x) : gaS p P h x = ga p P x := rfl
lemma ga_i {p} (h : 0 < p) (P k) {f : Space → ℂ} (hf : f.HasTemperateGrowth) : Integrable fun x => kr k x * (f x * ga p P x) := by
  simpa [hf, gaS_ap] using (bdS (smulLeftCLM ℂ f (gaS p P h))).ik k 0
def unW (p : ℂ × ℝ) : Space := !₂[p.1.re, p.1.im, p.2]
@[simp] lemma unW_W (p) : cW (unW p) = p.1 := by simp [cW, unW]
@[simp] lemma unW_2 (p) : unW p 2 = p.2 := by simp [unW]
lemma unW_e : ∃ e : (ℂ × ℝ) ≃ᵐ Space, MeasurePreserving e ∧ ⇑e = unW := by
  refine ⟨((Complex.measurableEquivPi.prodCongr (.refl ℝ)).trans .prodComm).trans ((MeasurableEquiv.piFinSuccAbove (fun _ : Fin 3 => ℝ) 2).symm.trans (MeasurableEquiv.toLp 2 _)), ?_, ?_⟩
  --> ⊢ MeasurePreserving (⇑(((Complex.measurableEquivPi.prodCongr (MeasurableEquiv.refl ℝ)).trans MeasurableEquiv.prodComm).trans ((MeasurableEquiv.piFinSuccAbove (fun x => ℝ) 2).symm.trans (MeasurableEquiv.toLp 2 (Fin (2 + 1) → ℝ))))) volume volume
  · exact ((PiLp.volume_preserving_toLp _).comp (volume_preserving_piFinSuccAbove (fun _ : Fin 3 => ℝ) 2).symm).comp
      (Measure.measurePreserving_swap.comp (Complex.volume_preserving_equiv_pi.prod (.id volume)))
  --> ⊢ ⇑(((Complex.measurableEquivPi.prodCongr (MeasurableEquiv.refl ℝ)).trans MeasurableEquiv.prodComm).trans ((MeasurableEquiv.piFinSuccAbove (fun x => ℝ) 2).symm.trans (MeasurableEquiv.toLp 2 (Fin (2 + 1) → ℝ)))) = unW
  · ext p i; /-> p : ℂ × ℝ;  i : Fin 3  ⊢ (… p).ofLp i = (unW p).ofLp i -/ fin_cases i <;> rfl
lemma int_unW {E} [NormedAddCommGroup E] [NormedSpace ℝ E] (f : Space → E) : ∫ x, f x = ∫ p, f (unW p) ∂(volume.prod volume) := by
  obtain ⟨e, a, b⟩ := unW_e; rw [← a.integral_comp', b]; /-> e : ℂ × ℝ ≃ᵐ Space;  a : MeasurePreserving (⇑e) volume volume;  b : ⇑e = unW  ⊢ ∫ (x : ℂ × ℝ), f (unW x) ∂volume = ∫ (p : ℂ × ℝ), f (unW p) ∂volume.prod volume -/ rfl
section
variable {E : Type} [NormedAddCommGroup E] [NormedSpace ℝ E]
lemma dS_eq (f : 𝓢(E,ℂ)) (v x : E) {d} (h : HasDerivAt (fun t : ℝ => f (x + t • v)) d 0) : ∂_{v} f x = d := by
  rw [lineDerivOp_apply]; /-> ⊢ lineDeriv ℝ (⇑f) x v = d -/ exact h.deriv
lemma dS_has (f : 𝓢(E,ℂ)) (v x : E) : HasDerivAt (fun t : ℝ => f (x + t • v)) (∂_{v} f x) 0 :=
  (f.differentiableAt (x := x)).hasFDerivAt.hasLineDerivAt v
lemma dS_ibp [MeasureSpace E] [BorelSpace E] [FiniteDimensional ℝ E] [(volume : Measure E).IsAddHaarMeasure] (f g : 𝓢(E,ℂ)) (v : E) :
    ∫ x, conj (f x) * ∂_{v} g x = -∫ x, conj (∂_{v} f x) * g x :=
  integral_bilinear_lineDerivOp_right_eq_neg_left f g ((ContinuousLinearMap.mul ℝ ℂ).comp Complex.conjCLE.toContinuousLinearMap) v
end
lemma hd_co {n} (x v : EuclideanSpace ℝ (Fin n)) (i) : HasDerivAt (fun t : ℝ => (x + t • v) i) (v i) 0 := by
  simpa using ((hasDerivAt_id (0:ℝ)).mul_const (v i)).const_add (x i)
def e3 (k : Fin 3) : Space := EuclideanSpace.single k 1
def d3 (k : Fin 3) : S1 →L[ℂ] S1 := lineDerivOpCLM ℂ S1 (e3 k)
lemma d3_ap (k f) : d3 k f = ∂_{e3 k} f := rfl
def Aop : S1 →ₗ[ℂ] S1 := ((2.42:ℝ):ℂ) • .id - ((1/2:ℝ):ℂ) • ∑ k, (d3 k).toLinearMap ∘ₗ (d3 k).toLinearMap
lemma Aop_ov (f g) : Ov (Aop f) g = (2.42:ℝ) * Ov f g + (1/2:ℝ) * ∑ k, Ov (d3 k f) (d3 k g) := by
  have hh (k : Fin 3) : Ov (d3 k f) (d3 k g) = -Ov (d3 k (d3 k f)) g := by simp only [Ov_ap]; /-> ⊢ ∫ (x : Space), (starRingEnd ℂ) (((d3 k) f) x) * ((d3 k) g) x = -∫ (x : Space), (starRingEnd ℂ) (((d3 k) ((d3 k) f)) x) * g x -/ exact dS_ibp ..
  simp only [hh, Aop, LinearMap.sub_apply, LinearMap.smul_apply, map_sub, map_smulₛₗ, Complex.conj_ofReal]
  --> ⊢ ↑2.42 • (Ov (LinearMap.id f)) g - ↑(1 / 2) • (Ov ((∑ k, ↑(d3 k) ∘ₗ ↑(d3 k)) f)) g = ↑2.42 * (Ov f) g + ↑(1 / 2) * ∑ x, -(Ov ((d3 x) ((d3 x) f))) g
  simp; /-> ⊢ 2.42 * (Ov f) g - 2⁻¹ * ∑ c, (Ov ((d3 c) ((d3 c) f))) g = 2.42 * (Ov f) g + -(2⁻¹ * ∑ x, (Ov ((d3 x) ((d3 x) f))) g) -/ ring
end

section
open Numerics
lemma ch0 {a b : ℕ} (h : a ≠ b) (F : ℝ → ℝ → ℂ) : ∫ x : Space, cW x^a * conj (cW x)^b * F (rh x) (x 2) = 0 := by
  rw [int_unW]; simp only [rh_W, unW_W, unW_2]
  --> ⊢ ∫ (p : ℂ × ℝ), p.1 ^ a * (starRingEnd ℂ) p.1 ^ b * F (‖p.1‖ ^ 2) p.2 ∂volume.prod volume = 0
  let u := Circle.exp (π / (a-b))
  have hu : (u:ℂ)^a * conj (u:ℂ)^b = -1 := by
    have : (a:ℂ)-b ≠ 0 := sub_ne_zero.2 (mod_cast h)
    simp only [u, Circle.coe_exp, ← Complex.exp_conj, ← Complex.exp_nat_mul, ← Complex.exp_add, ← Complex.exp_pi_mul_I]
    --> ⊢ Complex.exp (↑a * (↑(π / (↑a - ↑b)) * Complex.I) + ↑b * (starRingEnd ℂ) (↑(π / (↑a - ↑b)) * Complex.I)) = Complex.exp (↑π * Complex.I)
    congr 1; simp; field_simp; /-> ⊢ ↑a + -↑b = ↑a - ↑b -/ ring
  have m : MeasurePreserving ((rotation u).toMeasurableEquiv.prodCongr (.refl ℝ)) (volume.prod volume) (volume.prod volume) :=
    (rotation u).measurePreserving.prod (.id _)
  rw [← CharZero.eq_neg_self_iff, ← integral_neg, ← m.integral_comp']
  congr 1; ext p
  --> p : ℂ × ℝ
  --> ⊢ (((rotation u).toMeasurableEquiv.prodCongr (MeasurableEquiv.refl ℝ)) p).1 ^ a * (starRingEnd ℂ) (((rotation u).toMeasurableEquiv.prodCongr (MeasurableEquiv.refl ℝ)) p).1 ^ b * F (‖(((rotation u).toMeasurableEquiv.prodCongr (MeasurableEquiv.refl ℝ)) p).1‖ ^ 2) (((rotation u).toMeasurableEquiv.prodCongr (MeasurableEquiv.refl ℝ)) p).2 = -(p.1 ^ a * (starRingEnd ℂ) p.1 ^ b * F (‖p.1‖ ^ 2) p.2)
  change (u*p.1)^a * conj (u*p.1)^b * F (‖u*p.1‖^2) p.2 = _
  --> ⊢ (↑u * p.1) ^ a * (starRingEnd ℂ) (↑u * p.1) ^ b * F (‖↑u * p.1‖ ^ 2) p.2 = …
  simp only [norm_mul, Circle.norm_coe, one_mul, map_mul]
  --> ⊢ (↑u * p.1) ^ a * ((starRingEnd ℂ) ↑u * (starRingEnd ℂ) p.1) ^ b * F (‖p.1‖ ^ 2) p.2 = …
  linear_combination (p.1^a * conj p.1^b * F (‖p.1‖^2) p.2) * hu
lemma gz_i {p : ℝ} (h : 0 < p) (i : ℕ) : Integrable fun z : ℝ => z^i * rexp (-p*z^2) := by
  simpa using integrable_rpow_mul_exp_neg_mul_sq h (s := i) (by linarith [i.cast_nonneg (α := ℝ)])
lemma gz0 {p : ℝ} (h : 0 < p) (i : ℕ) : ∫ z : ℝ, z^i * rexp (-p*z^2) = √(π/p) * gm i / p^(i/2) := by
  have k (n : ℕ) : n * (∫ z : ℝ, z^(n-1) * rexp (-p*z^2)) - 2*p*∫ z : ℝ, z^(n+1) * rexp (-p*z^2) = 0 := by
    rw [← integral_const_mul, ← integral_const_mul, ← integral_sub ((gz_i h _).const_mul _) ((gz_i h _).const_mul _)]
    --> ⊢ ∫ (a : ℝ), ↑n * (a ^ (n - 1) * rexp (-p * a ^ 2)) - 2 * p * (a ^ (n + 1) * rexp (-p * a ^ 2)) = 0
    refine integral_eq_zero_of_hasDerivAt_of_integrable (fun z => ?_) (((gz_i h _).const_mul _).sub ((gz_i h _).const_mul _)) (gz_i h n)
    --> z : ℝ
    --> ⊢ HasDerivAt (fun z => z ^ n * rexp (-p * z ^ 2)) (↑n * (z ^ (n - 1) * rexp (-p * z ^ 2)) - 2 * p * (z ^ (n + 1) * rexp (-p * z ^ 2))) z
    exact ((hasDerivAt_pow n z).mul ((hasDerivAt_pow 2 z).const_mul (-p)).exp).congr_deriv (by simp; /-> ⊢ ↑n * z ^ (n - 1) * rexp (-(p * z ^ 2)) + -(z ^ n * (rexp (-(p * z ^ 2)) * (p * (2 * z)))) = ↑n * (z ^ (n - 1) * rexp (-(p * z ^ 2))) - 2 * p * (z ^ (n + 1) * rexp (-(p * z ^ 2))) -/ ring)
  induction i using Nat.twoStepInduction with
  --> ⊢ ∫ (z : ℝ), z ^ 0 * rexp (-p * z ^ 2) = √(π / p) * gm 0 / p ^ (0 / 2)
  | zero => rw [gm]; /-> ⊢ … = (√(π / p) * if 0 = 0 then 1 else if 0 = 1 then 0 else (↑0 - 1) / 2 * gm (0 - 2)) / p ^ (0 / 2) -/ simpa using integral_gaussian p
  --> ⊢ ∫ (z : ℝ), z ^ 1 * rexp (-p * z ^ 2) = √(π / p) * gm 1 / p ^ (1 / 2)
  | one => rw [gm]; /-> ⊢ … = (√(π / p) * if 1 = 0 then 1 else if 1 = 1 then 0 else (↑1 - 1) / 2 * gm (1 - 2)) / p ^ (1 / 2) -/ simpa [h.ne'] using k 0
  | more n a _ =>
    --> n : ℕ;  a : ∫ (z : ℝ), z ^ n * rexp (-p * z ^ 2) = √(π / p) * gm n / p ^ (n / 2)
    --> a✝ : ∫ (z : ℝ), z ^ (n + 1) * rexp (-p * z ^ 2) = √(π / p) * gm (n + 1) / p ^ ((n + 1) / 2)
    --> ⊢ ∫ (z : ℝ), z ^ (n + 2) * rexp (-p * z ^ 2) = √(π / p) * gm (n + 2) / p ^ ((n + 2) / 2)
    have := k (n+1)
    --> this : (↑(n + 1) * ∫ (z : ℝ), z ^ (n + 1 - 1) * rexp (-p * z ^ 2)) - 2 * p * ∫ (z : ℝ), z ^ (n + 1 + 1) * rexp (-p * z ^ 2) = 0
    rw [Nat.add_sub_cancel, a, sub_eq_zero] at this
    --> this : ↑(n + 1) * (√(π / p) * gm n / p ^ (n / 2)) = 2 * p * ∫ (z : ℝ), z ^ (n + 1 + 1) * rexp (-p * z ^ 2)
    apply mul_left_cancel₀ (show 2*p ≠ 0 by positivity)
    --> ⊢ 2 * p * ∫ (z : ℝ), z ^ (n + 2) * rexp (-p * z ^ 2) = 2 * p * (√(π / p) * gm (n + 2) / p ^ ((n + 2) / 2))
    rw [← this, gm.eq_1 (n+2)]; simp; field_simp; /-> ⊢ (↑n + 1) * gm n * p ^ (n / 2 + 1) = p * gm n * p ^ (n / 2) * (↑n + 2 - 1) -/ ring
lemma gm_odd (i) (h : i % 2 ≠ 0) : gm i = 0 := by
  induction i using Nat.twoStepInduction with
  --> h : 0 % 2 ≠ 0  ⊢ gm 0 = 0
  | zero => simp at h
  --> h : 1 % 2 ≠ 0  ⊢ gm 1 = 0
  | one => rw [gm]; /-> ⊢ (if 1 = 0 then 1 else if 1 = 1 then 0 else (↑1 - 1) / 2 * gm (1 - 2)) = 0 -/ simp
  --> n : ℕ;  a : n % 2 ≠ 0 → gm n = 0;  a✝ : (n + 1) % 2 ≠ 0 → gm (n + 1) = 0;  h : (n + 2) % 2 ≠ 0
  --> ⊢ gm (n + 2) = 0
  | more n a _ => rw [gm]; /-> ⊢ (if n + 2 = 0 then 1 else if n + 2 = 1 then 0 else (↑(n + 2) - 1) / 2 * gm (n + 2 - 2)) = 0 -/ simp [a (by omega)]
lemma gz1 {p : ℝ} (h : 0 < p) (P : ℝ) (c : ℕ) : ∫ z : ℝ, z^c * rexp (-p*(z-P)^2) = ∑ i ∈ range (c+1), P^(c-i) * c.choose i * (√(π/p) * gm i / p^(i/2)) := by
  rw [← integral_add_right_eq_self _ P]
  --> ⊢ ∫ (x : ℝ), (x + P) ^ c * rexp (-p * (x + P - P) ^ 2) ∂volume = …
  simp only [← gz0 h, ← integral_const_mul, add_sub_cancel_right]
  --> ⊢ ∫ (x : ℝ), (x + P) ^ c * rexp (-p * x ^ 2) ∂volume = ∑ x ∈ range (c + 1), ∫ (a : ℝ), P ^ (c - x) * ↑(c.choose x) * (a ^ x * rexp (-p * a ^ 2))
  rw [← integral_finset_sum _ fun i _ => (gz_i h i).const_mul _]
  --> ⊢ … = ∫ (a : ℝ), ∑ i ∈ range (c + 1), P ^ (c - i) * ↑(c.choose i) * (a ^ i * rexp (-p * a ^ 2))
  congr 1; ext z; rw [add_pow, sum_mul]; /-> z : ℝ  ⊢ ∑ i ∈ range (c + 1), z ^ i * P ^ (c - i) * ↑(c.choose i) * rexp (-p * z ^ 2) = ∑ i ∈ range (c + 1), P ^ (c - i) * ↑(c.choose i) * (z ^ i * rexp (-p * z ^ 2)) -/ exact sum_congr rfl fun _ _ => by ring
lemma gw {p : ℝ} (h : 0 < p) (a : ℕ) : ∫ w : ℂ, (‖w‖^2)^a * rexp (-p*‖w‖^2) = π * a.factorial / p^(a+1) := by
  have := Complex.integral_rpow_mul_exp_neg_mul_rpow (p := 2) (q := (2*a:ℕ)) (by norm_num) (by linarith [(2*a).cast_nonneg (α := ℝ)]) h
  --> this : ∫ (x : ℂ), ‖x‖ ^ ↑(2 * a) * rexp (-p * ‖x‖ ^ 2) = 2 * π / 2 * p ^ (-(↑(2 * a) + 2) / 2) * Gamma ((↑(2 * a) + 2) / 2)
  rw [neg_div, show (((2*a:ℕ):ℝ)+2)/2 = a+1 by push_cast; ring, Real.Gamma_nat_eq_factorial, rpow_neg h.le, rpow_add_one h.ne'] at this
  --> this : ∫ (x : ℂ), ‖x‖ ^ ↑(2 * a) * rexp (-p * ‖x‖ ^ 2) = 2 * π / 2 * (p ^ ↑a * p)⁻¹ * ↑a.factorial
  simp only [rpow_natCast, rpow_two, pow_mul] at this
  --> this : ∫ (x : ℂ), (‖x‖ ^ 2) ^ a * rexp (-p * ‖x‖ ^ 2) = 2 * π / 2 * (p ^ a * p)⁻¹ * ↑a.factorial
  rw [this]; /-> ⊢ 2 * π / 2 * (p ^ a * p)⁻¹ * ↑a.factorial = π * ↑a.factorial / p ^ (a + 1) -/ ring
def mI (k a c : ℕ) (p P : ℝ) (x : Space) := kr k x * (rh x^a * x 2^c * ga p P x)
def Mo (k a c : ℕ) (p P : ℝ) := ∫ x, mI k a c p P x
lemma mI_i {p} (h : 0 < p) (k a c P) : Integrable (mI k a c p P) := by
  refine (ga_i h P k (f := fun x => (rh x^a * x 2^c : ℝ)) (by unfold rh; fun_prop)).re.congr (.of_forall fun x => ?_)
  --> x : Space
  --> ⊢ (fun x => RCLike.re (↑(kr k x) * (↑(rh x ^ a * x.ofLp 2 ^ c) * ↑(ga p P x)))) x = mI k a c p P x
  simp only [← Complex.ofReal_mul]; /-> ⊢ RCLike.re ↑(kr k x * (rh x ^ a * x.ofLp 2 ^ c * ga p P x)) = mI k a c p P x -/ rfl
lemma Mo1 {p} (h : 0 < p) (a c P) : Mo 1 a c p P = ∑ i ∈ range (c+1), mo 1 a c p P i := by
  have : Mo 1 a c p P = (∫ w : ℂ, (‖w‖^2)^a * rexp (-p*‖w‖^2)) * ∫ z : ℝ, z^c * rexp (-p*(z-P)^2) := by
    rw [Mo, int_unW, ← integral_prod_mul]; congr 1; ext x
    --> x : ℂ × ℝ
    --> ⊢ mI 1 a c p P (unW x) = (‖x.1‖ ^ 2) ^ a * rexp (-p * ‖x.1‖ ^ 2) * (x.2 ^ c * rexp (-p * (x.2 - P) ^ 2))
    simp only [mI, kr, ga, rh_W, unW_W, unW_2, mul_add, exp_add]; /-> ⊢ 1 * ((‖x.1‖ ^ 2) ^ a * x.2 ^ c * (rexp (-p * ‖x.1‖ ^ 2) * rexp (-p * (x.2 - P) ^ 2))) = … -/ ring
  rw [this, gw h, gz1 h, mul_sum]; refine sum_congr rfl fun i _ => ?_
  --> i : ℕ;  x✝ : i ∈ range (c + 1)
  --> ⊢ π * ↑a.factorial / p ^ (a + 1) * (P ^ (c - i) * ↑(c.choose i) * (√(π / p) * gm i / p ^ (i / 2))) = mo 1 a c p P i
  simp only [mo, fc, one_ne_zero, if_false]; /-> ⊢ … = π / p * √(π / p) * ↑a.factorial / p ^ a * ↑(c.choose i) * gm i * P ^ (c - i) / p ^ (i / 2) -/ ring
lemma JJ_eq (n x) : JJ n x = ∫ u in (0:ℝ)..1, (1-u^2)^n * rexp (-x*u^2) := by
  simp only [JJ, boys, ← intervalIntegral.integral_const_mul]
  --> ⊢ ∑ i ∈ range (n + 1), ∫ (x_1 : ℝ) in 0..1, sb n i * (x_1 ^ (2 * i) * rexp (-x * x_1 ^ 2)) = …
  rw [← intervalIntegral.integral_finset_sum fun i _ => Continuous.intervalIntegrable (by fun_prop) _ _]
  --> ⊢ ∫ (x_1 : ℝ) in 0..1, ∑ i ∈ range (n + 1), … = …
  congr 1; ext u; rw [sub_eq_neg_add, add_pow, sum_mul]; refine sum_congr rfl fun _ _ => ?_
  --> u : ℝ;  x✝ : x✝¹ ∈ range (n + 1)
  --> ⊢ sb n x✝¹ * (u ^ (2 * x✝¹) * rexp (-x * u ^ 2)) = (-u ^ 2) ^ x✝¹ * 1 ^ (n - x✝¹) * ↑(n.choose x✝¹) * rexp (-x * u ^ 2)
  rw [sb, neg_pow (u^2)]; /-> ⊢ (-1) ^ x✝¹ * ↑(n.choose x✝¹) * (u ^ (2 * x✝¹) * rexp (-x * u ^ 2)) = (-1) ^ x✝¹ * (u ^ 2) ^ x✝¹ * 1 ^ (n - x✝¹) * ↑(n.choose x✝¹) * rexp (-x * u ^ 2) -/ ring
def ku (p r u : ℝ) := 2*√p/√π * ((1/√(1-u^2)^3) * rexp (-(p*r^2) * (u/√(1-u^2))^2))
lemma ku_int {p r : ℝ} (h : 0 < p) (hr : 0 < r) : ∫ u in Set.Ioo 0 1, ku p r u = r⁻¹ := by
  have im : (fun u : ℝ => u/√(1-u^2)) '' Set.Ioo 0 1 = Set.Ioi 0 := by
    ext t; constructor
    --> t : ℝ  ⊢ t ∈ (fun u => u / √(1 - u ^ 2)) '' Set.Ioo 0 1 → t ∈ Set.Ioi 0
    · rintro ⟨u, ⟨a, b⟩, rfl⟩; /-> u : ℝ;  a : 0 < u;  b : u < 1  ⊢ (fun u => u / √(1 - u ^ 2)) u ∈ Set.Ioi 0 -/ exact div_pos a (sqrt_pos.2 (by nlinarith))
    --> t : ℝ  ⊢ t ∈ Set.Ioi 0 → t ∈ (fun u => u / √(1 - u ^ 2)) '' Set.Ioo 0 1
    · intro (ht : 0 < t)
      --> ht : 0 < t
      refine ⟨sin (arctan t), ⟨by rw [sin_arctan]; positivity, ?_⟩, ?_⟩
      --> ⊢ sin (arctan t) < 1
      · nlinarith [sin_sq_add_cos_sq (arctan t), cos_arctan_pos t]
      --> ⊢ (fun u => u / √(1 - u ^ 2)) (sin (arctan t)) = t
      · simp only; /-> ⊢ sin (arctan t) / √(1 - sin (arctan t) ^ 2) = t -/ rw [← tan_arcsin, arcsin_sin (neg_pi_div_two_lt_arctan t).le (arctan_lt_pi_div_two t).le, tan_arctan]
  have := integral_image_eq_integral_abs_deriv_smul (s := Set.Ioo 0 1) (f := fun u : ℝ => u/√(1-u^2)) (f' := fun u => 1/√(1-u^2)^3) measurableSet_Ioo
    (fun u ⟨a, b⟩ => by
      --> u : ℝ;  x✝ : u ∈ Set.Ioo 0 1;  a : 0 < u;  b : u < 1
      --> ⊢ HasDerivWithinAt (fun u => u / √(1 - u ^ 2)) (1 / √(1 - u ^ 2) ^ 3) (Set.Ioo 0 1) u
      have q : 0 < 1-u^2 := by nlinarith
      have s := sqrt_pos.2 q
      --> s : 0 < √(1 - u ^ 2)
      refine (((hasDerivAt_id u).div (((hasDerivAt_pow 2 u).const_sub 1).sqrt q.ne') s.ne').congr_deriv ?_).hasDerivWithinAt
      --> ⊢ (1 * √(1 - u ^ 2) - id u * (-(↑2 * u ^ (2 - 1)) / (2 * √(1 - u ^ 2)))) / √(1 - u ^ 2) ^ 2 = 1 / √(1 - u ^ 2) ^ 3
      simp; field_simp; /-> ⊢ √(1 - u ^ 2) ^ 2 - -u ^ 2 = 1 -/ linarith [sq_sqrt q.le])
    (fun u ⟨a, b⟩ v ⟨c, d⟩ e => by
      --> u : ℝ;  x✝¹ : u ∈ Set.Ioo 0 1;  v : ℝ;  x✝ : v ∈ Set.Ioo 0 1
      --> e : (fun u => u / √(1 - u ^ 2)) u = (fun u => u / √(1 - u ^ 2)) v;  a : 0 < u;  b : u < 1;  c : 0 < v
      --> d : v < 1  ⊢ u = v
      simp only at e
      --> e : u / √(1 - u ^ 2) = v / √(1 - v ^ 2)
      rw [← sin_arcsin (x := u) (by linarith) b.le, arcsin_eq_arctan ⟨by linarith, b⟩, e, ← arcsin_eq_arctan ⟨by linarith, d⟩, sin_arcsin (by linarith) d.le])
    (fun t => rexp (-(p*r^2)*t^2))
  --> this : ∫ (x : ℝ) in (fun u => u / √(1 - u ^ 2)) '' Set.Ioo 0 1, rexp (-(p * r ^ 2) * x ^ 2) = ∫ (x : ℝ) in Set.Ioo 0 1, |1 / √(1 - x ^ 2) ^ 3| • rexp (-(p * r ^ 2) * (x / √(1 - x ^ 2)) ^ 2)
  rw [im, integral_gaussian_Ioi] at this
  --> this : √(π / (p * r ^ 2)) / 2 = …
  have ab (u : ℝ) : |1/√(1-u^2)^3| = 1/√(1-u^2)^3 := abs_of_nonneg (by positivity)
  simp only [ab, smul_eq_mul] at this
  --> this : √(π / (p * r ^ 2)) / 2 = ∫ (x : ℝ) in Set.Ioo 0 1, 1 / √(1 - x ^ 2) ^ 3 * …
  simp only [ku]; rw [integral_const_mul, ← this, sqrt_div pi_pos.le, sqrt_mul h.le, sqrt_sq hr.le]; /-> ⊢ 2 * √p / √π * (√π / (√p * r) / 2) = r⁻¹ -/ field_simp
lemma Mo0 {p} (h : 0 < p) (a c P) : Mo 0 a c p P = ∑ i ∈ range (c+1), mo 0 a c p P i * JJ (a+(c-i)+i/2) (p*P^2) := by
  have K : ∀ᵐ x : Space, ∫ u in Set.Ioo 0 1, ku p ‖x‖ u = ‖x‖⁻¹ ∧ x ≠ 0 := (Measure.ae_ne volume 0).mono fun x hx => ⟨ku_int h (by simpa), hx⟩
  have kn (r u) : 0 ≤ ku p r u := by unfold ku; /-> ⊢ 0 ≤ 2 * √p / √π * (1 / √(1 - u ^ 2) ^ 3 * rexp (-(p * r ^ 2) * (u / √(1 - u ^ 2)) ^ 2)) -/ positivity
  have : Mo 0 a c p P = ∫ x, ∫ u in Set.Ioo 0 1, ku p ‖x‖ u * (rh x^a * x 2^c * ga p P x) :=
    integral_congr_ae (K.mono fun x hx => by simp only [integral_mul_const, hx.1]; /-> x : Space;  hx : ∫ (u : ℝ) in Set.Ioo 0 1, ku p ‖x‖ u = ‖x‖⁻¹ ∧ x ≠ 0  ⊢ mI 0 a c p P x = ‖x‖⁻¹ * (rh x ^ a * x.ofLp 2 ^ c * ga p P x) -/ rfl)
  rw [this, integral_integral_swap]
  --> ⊢ ∫ (y : ℝ) in Set.Ioo 0 1, ∫ (x : Space), ku p ‖x‖ y * (rh x ^ a * x.ofLp 2 ^ c * ga p P x) = …
  · simp only [JJ_eq, ← intervalIntegral.integral_const_mul]
    --> ⊢ … = ∑ x ∈ range (c + 1), ∫ (x_1 : ℝ) in 0..1, mo 0 a c p P x * ((1 - x_1 ^ 2) ^ (a + (c - x) + x / 2) * rexp (-(p * P ^ 2) * x_1 ^ 2))
    rw [← intervalIntegral.integral_finset_sum fun i _ => Continuous.intervalIntegrable (by fun_prop) _ _, intervalIntegral.integral_of_le zero_le_one, integral_Ioc_eq_integral_Ioo]
    --> ⊢ … = ∫ (t : ℝ) in Set.Ioo 0 1, ∑ i ∈ range (c + 1), mo 0 a c p P i * ((1 - t ^ 2) ^ (a + (c - i) + i / 2) * rexp (-(p * P ^ 2) * t ^ 2)) ∂volume
    refine setIntegral_congr_fun measurableSet_Ioo fun u ⟨u0, u1⟩ => ?_
    --> u : ℝ;  x✝ : u ∈ Set.Ioo 0 1;  u0 : 0 < u;  u1 : u < 1
    --> ⊢ ∫ (x : Space), ku p ‖x‖ u * … = ∑ i ∈ range (c + 1), mo 0 a c p P i * ((1 - u ^ 2) ^ (a + (c - i) + i / 2) * rexp (-(p * P ^ 2) * u ^ 2))
    have q : 0 < 1-u^2 := by nlinarith
    have e (x : Space) : ku p ‖x‖ u * (rh x^a * x 2^c * ga p P x) = (2*√p/√π/√(1-u^2)^3 * rexp (-(p*P^2)*u^2)) * mI 1 a c (p/(1-u^2)) (P*(1-u^2)) x := by
      have : rexp (-(p*‖x‖^2) * (u/√(1-u^2))^2) * ga p P x = rexp (-(p*P^2)*u^2) * ga (p/(1-u^2)) (P*(1-u^2)) x := by
        simp only [ga, ← exp_add]; congr 1; rw [div_pow, sq_sqrt q.le, nsq]; field_simp; /-> ⊢ -((rh x + x.ofLp 2 ^ 2) * u ^ 2) + -((1 - u ^ 2) * (rh x + (x.ofLp 2 - P) ^ 2)) = -(u ^ 2 * (1 - u ^ 2) * P ^ 2) + -(rh x + (x.ofLp 2 - (1 - u ^ 2) * P) ^ 2) -/ ring
      simp only [ku, mI, kr]; /-> ⊢ 2 * √p / √π * (1 / √(1 - u ^ 2) ^ 3 * rexp (-(p * ‖x‖ ^ 2) * (u / √(1 - u ^ 2)) ^ 2)) * … = … * (1 * (rh x ^ a * x.ofLp 2 ^ c * ga (p / (1 - u ^ 2)) (P * (1 - u ^ 2)) x)) -/ linear_combination (2*√p/√π/√(1-u^2)^3 * rh x^a * x 2^c) * this
    simp only [e]; rw [integral_const_mul, ← Mo, Mo1 (by positivity), mul_sum]
    --> ⊢ ∑ i ∈ range (c + 1), 2 * √p / √π / √(1 - u ^ 2) ^ 3 * rexp (-(p * P ^ 2) * u ^ 2) * mo 1 a c (p / (1 - u ^ 2)) (P * (1 - u ^ 2)) i = …
    refine sum_congr rfl fun i _ => ?_
    --> i : ℕ;  x✝ : i ∈ range (c + 1)
    --> ⊢ 2 * √p / √π / √(1 - u ^ 2) ^ 3 * rexp (-(p * P ^ 2) * u ^ 2) * mo 1 a c (p / (1 - u ^ 2)) (P * (1 - u ^ 2)) i = mo 0 a c p P i * ((1 - u ^ 2) ^ (a + (c - i) + i / 2) * rexp (-(p * P ^ 2) * u ^ 2))
    generalize 1-u^2 = s at q
    --> s : ℝ;  q : 0 < s
    --> ⊢ 2 * √p / √π / √s ^ 3 * rexp (-(p * P ^ 2) * u ^ 2) * mo 1 a c (p / s) (P * s) i = mo 0 a c p P i * (s ^ (a + (c - i) + i / 2) * rexp (-(p * P ^ 2) * u ^ 2))
    simp only [mo, one_ne_zero, if_false, if_true]
    --> ⊢ … * (π / (p / s) * √(π / (p / s)) * fc a / (p / s) ^ a * ↑(c.choose i) * gm i * (P * s) ^ (c - i) / (p / s) ^ (i / 2)) = 2 * π / p * fc a / p ^ a * ↑(c.choose i) * gm i * P ^ (c - i) / p ^ (i / 2) * …
    rw [sqrt_div pi_pos.le, sqrt_div h.le, pow_succ _ 2, sq_sqrt q.le]; simp only [div_pow, mul_pow, pow_add]; /-> ⊢ 2 * √p / √π / (s * √s) * rexp (-(p * P ^ 2) * u ^ 2) * (π / (p / s) * (√π / (√p / √s)) * fc a / (p ^ a / s ^ a) * ↑(c.choose i) * gm i * (P ^ (c - i) * s ^ (c - i)) / (p ^ (i / 2) / s ^ (i / 2))) = … * (s ^ a * s ^ (c - i) * s ^ (i / 2) * rexp (-(p * P ^ 2) * u ^ 2)) -/ field_simp
  --> ⊢ Integrable (Function.uncurry fun x u => ku p ‖x‖ u * (rh x ^ a * x.ofLp 2 ^ c * ga p P x)) (volume.prod (volume.restrict (Set.Ioo 0 1)))
  · rw [integrable_prod_iff (Measurable.aestronglyMeasurable (by unfold Function.uncurry ku ga rh; /-> ⊢ Measurable fun a_1 => (fun x u => 2 * √p / √π * (1 / √(1 - u ^ 2) ^ 3 * rexp (-(p * ‖x‖ ^ 2) * (u / √(1 - u ^ 2)) ^ 2)) * ((x.ofLp 0 ^ 2 + x.ofLp 1 ^ 2) ^ a * x.ofLp 2 ^ c * rexp (-p * (x.ofLp 0 ^ 2 + x.ofLp 1 ^ 2 + (x.ofLp 2 - P) ^ 2)))) a_1.1 a_1.2 -/ fun_prop))]
    --> ⊢ (∀ᵐ (x : Space), Integrable (fun y => Function.uncurry (fun x u => …) (x, y)) (volume.restrict (Set.Ioo 0 1))) ∧ Integrable (fun x => ∫ (y : ℝ) in Set.Ioo 0 1, ‖Function.uncurry (fun x u => ku p ‖x‖ u * (rh x ^ a * x.ofLp 2 ^ c * ga p P x)) (x, y)‖) volume
    refine ⟨K.mono fun x hx => (Integrable.of_integral_ne_zero (f := ku p ‖x‖) (by rw [hx.1]; simp [hx.2])).mul_const (rh x^a * x 2^c * ga p P x), (mI_i h 0 a c P).norm.congr (K.mono fun x hx => ?_)⟩
    --> x : Space;  hx : ∫ (u : ℝ) in Set.Ioo 0 1, ku p ‖x‖ u = ‖x‖⁻¹ ∧ x ≠ 0
    --> ⊢ (fun a_1 => ‖mI 0 a c p P a_1‖) x = … x
    simp only [Function.uncurry, norm_mul (ku _ _ _), norm_of_nonneg (kn _ _), integral_mul_const, hx.1]
    --> ⊢ ‖mI 0 a c p P x‖ = ‖x‖⁻¹ * ‖rh x ^ a * x.ofLp 2 ^ c * ga p P x‖
    simp [mI, kr]
lemma Mo2 {p} (h : 0 < p) (a c P) : Mo 2 a c p P = Mo 0 (a+1) c p P + Mo 0 a (c+2) p P := by
  simp only [Mo]; rw [← integral_add (mI_i h ..) (mI_i h ..)]; congr 1; ext x
  --> x : Space  ⊢ mI 2 a c p P x = mI 0 (a + 1) c p P x + mI 0 a (c + 2) p P x
  have : kr 2 x = kr 0 x * (rh x + x 2^2) := by rw [← nsq]; simp only [kr]; by_cases h : ‖x‖ = 0; simp [h]; /-> h : ¬‖x‖ = 0  ⊢ ‖x‖ = ‖x‖⁻¹ * ‖x‖ ^ 2 -/ field_simp
  simp only [mI, this]; /-> ⊢ kr 0 x * (rh x + x.ofLp 2 ^ 2) * (rh x ^ a * x.ofLp 2 ^ c * ga p P x) = kr 0 x * (rh x ^ (a + 1) * x.ofLp 2 ^ c * ga p P x) + kr 0 x * (rh x ^ a * x.ofLp 2 ^ (c + 2) * ga p P x) -/ ring
lemma boys_rec (k : ℕ) (x) : (2*k+1) * boys k x - 2*x * boys (k+1) x = rexp (-x) := …  -- left out, as it's proved elsewhere
lemma bz_eq (x d) : ∀ k N, N = k + d → bz d k (x+x) (rexp (-x)) (boys N x) = boys k x := by
  induction d with
  --> ⊢ ∀ (k N : ℕ), N = k + 0 → bz 0 k (x + x) (rexp (-x)) (boys N x) = boys k x
  | zero => intro k N h; rw [bz]; /-> k N : ℕ;  h : N = k + 0  ⊢ (if 0 = 0 then boys N x else ((x + x) * bz (0 - 1) (k + 1) (x + x) (rexp (-x)) (boys N x) + rexp (-x)) * odd k) = boys k x -/ simp [h]
  --> ih : ∀ (k N : ℕ), N = k + d → bz d k (x + x) (rexp (-x)) (boys N x) = boys k x
  --> ⊢ ∀ (k N : ℕ), N = k + (d + 1) → bz (d + 1) k (x + x) (rexp (-x)) (boys N x) = boys k x
  | succ d ih => intro k N h; rw [bz, if_neg (by omega), Nat.add_sub_cancel, ih _ _ (by omega), ← boys_rec k, Numerics.odd]; field_simp; /-> k N : ℕ;  h : N = k + (d + 1)  ⊢ x * (1 + 1) * boys (k + 1) x + ((2 * ↑k + 1) * boys k x - x * boys (k + 1) x * 2) = (2 * ↑k + 1) * boys k x -/ ring
lemma bu_eq {x : ℝ} (h : 0 < x) (k) : bu k (1/(x+x)) (rexp (-x)) (sp2 * Numerics.erf √x / √x) = boys k x := by
  induction k with
  | zero =>
    --> ⊢ bu 0 (1 / (x + x)) (rexp (-x)) (sp2 * erf √x / √x) = boys 0 x
    have := intervalIntegral.integral_comp_mul_left (a := 0) (b := 1) (fun t => rexp (-t^2)) (sqrt_pos.2 h).ne'
    --> this : ∫ (x_1 : ℝ) in 0..1, rexp (-(√x * x_1) ^ 2) = (√x)⁻¹ • ∫ (x : ℝ) in √x * 0..√x * 1, rexp (-x ^ 2)
    simp only [mul_pow, sq_sqrt h.le] at this
    --> this : ∫ (x_1 : ℝ) in 0..1, rexp (-(x * x_1 ^ 2)) = (√x)⁻¹ • ∫ (x : ℝ) in √x * 0..√x * 1, rexp (-x ^ 2)
    rw [bu]; simp [boys, this, sp2, Numerics.erf]; field_simp
  --> ih : bu k (1 / (x + x)) (rexp (-x)) (sp2 * erf √x / √x) = boys k x
  --> ⊢ bu (k + 1) (1 / (x + x)) (rexp (-x)) (sp2 * erf √x / √x) = boys (k + 1) x
  | succ k ih => rw [bu, if_neg (by omega), Nat.add_sub_cancel, ih, ← boys_rec k, show 2*(k+1)-1 = 2*k+1 by omega]; push_cast; field_simp; /-> ⊢ (2 * ↑k + 1) * boys k x - ((2 * ↑k + 1) * boys k x - 2 * x * boys (k + 1) x) = x * boys (k + 1) x * (1 + 1) -/ ring
lemma g1_eq {k} (hk : k < 3) (m) {ty tz} (h1 : ty < 2) (h2 : tz < 2) {a b} (h : 0 < a+b) (y z) : g1 k m ty a y tz b z = kk a y b z * ∑ u ∈ range (3*ty+1), ∑ v ∈ range (3*tz+1),
    po ty m a y u * po tz m b z v * Mo k (m+u/3+v/3) (u%3+v%3) (a+b) (cen a y b z) := by
  unfold g1; extract_lets p P N x ee f F J M W
  --> p P : ℝ;  N : ℕ;  x ee f : ℝ;  F J : ℕ → ℝ;  M W : ℕ → ℕ → ℝ
  --> ⊢ kk a y b z * ∑ u ∈ range (3 * ty + 1), ∑ v ∈ range (3 * tz + 1), po ty m a y u * po tz m b z v * W (m + u / 3 + v / 3) (u % 3 + v % 3) = …
  have hM (u c) (hh : u+c ≤ N) : M u c = Mo (k%2) u c p P := by
    by_cases k1 : k = 1
    --> k1 : k = 1
    · simp only [M, J, k1, if_true, Nat.reduceMod]; rw [Mo1 h]; refine sum_congr rfl fun i _ => ?_
      --> i : ℕ;  x✝ : i ∈ range (c + 1)
      --> ⊢ (if i % 2 = 0 then mo 1 u c p P i * 1 else 0) = mo 1 u c (a + b) P i
      split_ifs with e; exact mul_one _; /-> e : ¬i % 2 = 0  ⊢ 0 = mo 1 u c (a + b) P i -/ simp [mo, gm_odd i e]
    --> k1 : ¬k = 1
    · simp only [M, show k%2 = 0 by omega]; rw [Mo0 h]; refine sum_congr rfl fun i hi => ?_
      --> i : ℕ;  hi : i ∈ range (c + 1)
      --> ⊢ (if i % 2 = 0 then mo 0 u c p P i * J (u + (c - i) + i / 2) else 0) = mo 0 u c (a + b) P i * JJ (u + (c - i) + i / 2) ((a + b) * P ^ 2)
      split_ifs with e
      --> e : i % 2 = 0
      --> ⊢ mo 0 u c p P i * J (u + (c - i) + i / 2) = mo 0 u c (a + b) P i * JJ (u + (c - i) + i / 2) ((a + b) * P ^ 2)
      · simp only [J, F, f, k1, if_false]; congr 1; refine sum_congr rfl fun j hj => ?_
        --> j : ℕ;  hj : j ∈ range (u + (c - i) + i / 2 + 1)
        --> ⊢ sb (u + (c - i) + i / 2) j * bz (N - j) j (x + x) ee (boys N x) = sb (u + (c - i) + i / 2) j * boys j ((a + b) * P ^ 2)
        simp only [mem_range] at hi hj; /-> hi : i < c + 1;  hj : j < u + (c - i) + i / 2 + 1 -/ rw [bz_eq _ _ _ _ (by omega)]
      --> e : ¬i % 2 = 0  ⊢ 0 = mo 0 u c (a + b) P i * JJ (u + (c - i) + i / 2) ((a + b) * P ^ 2)
      · simp [mo, gm_odd i e]
  congr 1; refine sum_congr rfl fun u hu => sum_congr rfl fun v hv => ?_
  --> u : ℕ;  hu : u ∈ range (3 * ty + 1);  v : ℕ;  hv : v ∈ range (3 * tz + 1)
  --> ⊢ po ty m a y u * po tz m b z v * W (m + u / 3 + v / 3) (u % 3 + v % 3) = po ty m a y u * po tz m b z v * Mo k (m + u / 3 + v / 3) (u % 3 + v % 3) (a + b) (cen a y b z)
  simp only [mem_range] at hu hv; congr 1; simp only [W]; split_ifs with e
  --> hu : u < 3 * ty + 1;  hv : v < 3 * tz + 1;  e : k = 2
  --> ⊢ M (m + u / 3 + v / 3 + 1) (u % 3 + v % 3) + M (m + u / 3 + v / 3) (u % 3 + v % 3 + 2) = …
  · rw [hM _ _ (by omega), hM _ _ (by omega), e, Mo2 h]
  --> hu : u < 3 * ty + 1;  hv : v < 3 * tz + 1;  e : ¬k = 2
  --> ⊢ M (m + u / 3 + v / 3) (u % 3 + v % 3) = Mo k (m + u / 3 + v / 3) (u % 3 + v % 3) (a + b) (cen a y b z)
  · rw [hM _ _ (by omega), show k%2 = k by omega]
lemma ga_mul {a b : ℝ} (h : 0 < a+b) (y z x) : ga a y x * ga b z x = kk a y b z * ga (a+b) (cen a y b z) x := by
  simp only [ga, kk, cen, ← exp_add]; congr 1; field_simp; /-> ⊢ (-(a * (rh x + (x.ofLp 2 - y) ^ 2)) + -(b * (rh x + (x.ofLp 2 - z) ^ 2))) * (a + b) = -(a * b * (y - z) ^ 2) + -(rh x * (a + b) ^ 2 + (x.ofLp 2 * (a + b) - (a * y + b * z)) ^ 2) -/ ring
def mG (a b : ℕ) (p P : ℝ) (x : Space) : ℂ := cW x^a * conj (cW x)^b * ga p P x
lemma kr_f (k) : ∃ F : ℝ → ℝ → ℝ, ∀ x, kr k x = F (rh x) (x 2) :=
  ⟨fun a b => match k with | 0 => (√(a+b^2))⁻¹ | 1 => 1 | _ => √(a+b^2), fun x => by simp only [← nsq, sqrt_sq (norm_nonneg _)]; /-> ⊢ kr k x = match k with | 0 => ‖x‖⁻¹ | 1 => 1 | x_1 => ‖x‖ -/ rfl⟩
lemma mG_int (k a b p P) : ∫ x, kr k x * mG a b p P x = (if a = b then Mo k a 0 p P else 0 : ℝ) := by
  split_ifs with h
  --> h : a = b  ⊢ ∫ (x : Space), ↑(kr k x) * mG a b p P x = ↑(Mo k a 0 p P)
  · rw [Mo, ← integral_complex_ofReal]; /-> ⊢ ∫ (x : Space), ↑(kr k x) * mG a b p P x = ∫ (x : Space), ↑(mI k a 0 p P x) -/ simp [mG, mI, h, ← mul_pow, WW]
  --> h : ¬a = b  ⊢ ∫ (x : Space), ↑(kr k x) * mG a b p P x = ↑0
  · obtain ⟨F, hF⟩ := kr_f k
    --> F : ℝ → ℝ → ℝ;  hF : ∀ (x : Space), kr k x = F (rh x) (x.ofLp 2)
    refine Eq.trans ?_ (ch0 h fun r z => F r z * rexp (-p*(r+(z-P)^2))); congr 1; ext x; simp only [mG, ga, hF]; /-> x : Space  ⊢ ↑(F (rh x) (x.ofLp 2)) * (cW x ^ a * (starRingEnd ℂ) (cW x) ^ b * ↑(rexp (-p * (rh x + (x.ofLp 2 - P) ^ 2)))) = cW x ^ a * (starRingEnd ℂ) (cW x) ^ b * (↑(F (rh x) (x.ofLp 2)) * ↑(rexp (-p * (rh x + (x.ofLp 2 - P) ^ 2)))) -/ ring
def cF (t : ℝ) (u v n : ℕ) := ∑ i ∈ range (min n v + 1), cc u v n i * t^i
open Polynomial in
lemma cF_exp (t : ℝ) (a c : ℕ) (x d : ℂ) : (x+d)^a * (x+t*d)^c = ∑ n ∈ range (a+c+1), cF t a c n * d^n * x^(a+c-n) := by
  revert x; rw [← funext_iff]
  --> ⊢ (fun x => (x + d) ^ a * (x + ↑t * d) ^ c) = fun x => …
  refine Continuous.ext_on (dense_compl_singleton 0) (by fun_prop) (by fun_prop) fun x (hx : x ≠ 0) => ?_
  --> hx : x ≠ 0
  --> ⊢ (x + d) ^ a * (x + ↑t * d) ^ c = ∑ n ∈ range (a + c + 1), ↑(cF t a c n) * d ^ n * x ^ (a + c - n)
  let p : ℂ[X] := ((1+X)^c).comp (C (t:ℂ) * X) * (1+X)^a
  have dg : p.natDegree ≤ c+a := by
    simp only [p, pow_comp, add_comp, one_comp, X_comp]; /-> ⊢ ((1 + C ↑t * X) ^ c * (1 + X) ^ a).natDegree ≤ c + a -/ compute_degree
  have co (n) : p.coeff n = cF t a c n := by
    simp only [p]; rw [coeff_mul, Nat.sum_antidiagonal_eq_sum_range_succ_mk]
    --> ⊢ ∑ k ∈ range n.succ, (((1 + X) ^ c).comp (C ↑t * X)).coeff (k, n - k).1 * ((1 + X) ^ a).coeff (k, n - k).2 = ↑(cF t a c n)
    simp only [comp_C_mul_X_coeff, coeff_one_add_X_pow, cF, cc]; push_cast
    --> ⊢ ∑ x ∈ range n.succ, ↑(c.choose x) * ↑t ^ x * ↑(a.choose (n - x)) = ∑ x ∈ range (min n c + 1), ↑(c.choose x) * ↑(a.choose (n - x)) * ↑t ^ x
    symm; refine sum_subset_zero_on_sdiff (by simp) (fun i hi => ?_) fun _ _ => by ring
    --> i : ℕ;  hi : i ∈ range n.succ \ range (min n c + 1)
    --> ⊢ ↑(c.choose i) * ↑t ^ i * ↑(a.choose (n - i)) = 0
    simp only [mem_sdiff, mem_range] at hi; /-> hi : i < n.succ ∧ ¬i < min n c + 1 -/ simp [Nat.choose_eq_zero_of_lt (show c < i by omega)]
  trans p.eval (d/x) * x^(a+c)
  --> ⊢ (x + d) ^ a * (x + ↑t * d) ^ c = eval (d / x) p * x ^ (a + c)
  · have e1 : x+d = (1+d/x)*x := by field_simp
    have e2 : x+t*d = (1+t*(d/x))*x := by field_simp
    simp only [e1, e2, mul_pow]; simp [p]; /-> ⊢ (1 + d / x) ^ a * x ^ a * ((1 + ↑t * (d / x)) ^ c * x ^ c) = (1 + ↑t * (d / x)) ^ c * (1 + d / x) ^ a * x ^ (a + c) -/ ring
  --> ⊢ eval (d / x) p * x ^ (a + c) = ∑ n ∈ range (a + c + 1), ↑(cF t a c n) * d ^ n * x ^ (a + c - n)
  rw [eval_eq_sum_range' (n := a+c+1) (by omega), sum_mul]; refine sum_congr rfl fun n hn => ?_
  --> n : ℕ;  hn : n ∈ range (a + c + 1)
  --> ⊢ p.coeff n * (d / x) ^ n * x ^ (a + c) = ↑(cF t a c n) * d ^ n * x ^ (a + c - n)
  rw [co, pow_sub₀ _ hx (mem_range_succ_iff.1 hn), div_pow]; /-> ⊢ ↑(cF t a c n) * (d ^ n / x ^ n) * x ^ (a + c) = ↑(cF t a c n) * d ^ n * (x ^ (a + c) * (x ^ n)⁻¹) -/ ring
def eR (k a b c e : ℕ) (P Q D : ℝ) := pp5 / (P*Q*√(P+Q)*(P+Q)^(a+c)) * ∑ n ∈ range (a+c+1), cF (-P/Q) a c n * cF (-P/Q) b e n * (Q/P)^n * fc (a+c-n) * fc n *
  (if k = 0 then JJ n (D/((P+Q)/(P*Q))) else (n+1.5)*((P+Q)/(P*Q))*JJ (n+1) (D/((P+Q)/(P*Q))) + D * JJ (n+2) (D/((P+Q)/(P*Q))))
lemma E2_eq {k} (hk : k = 0 ∨ k = 2) (a b c e) {P Q : ℝ} (hP : 0 < P) (hQ : 0 < Q) (A B) :
    ∫ x : Space × Space, kr k (x.1-x.2) * (mG a b P A x.1 * mG c e Q B x.2) = (if a+c = b+e then eR k a b c e P Q ((A-B)^2) else 0 : ℝ) := by
  have hS : 0 < P+Q := by positivity
  have hR : 0 < P*Q/(P+Q) := by positivity
  have sh (t : ℝ) (f : Space × Space → ℂ) : ∫ x, f x ∂(volume.prod volume) = ∫ x : Space × Space, f (x.2 + t • x.1, x.1) ∂(volume.prod volume) := by
    let E : (Space × Space) ≃ᵐ (Space × Space) := ⟨⟨fun x => (x.2 + t • x.1, x.1), fun x => (x.2, x.1 - t • x.2), fun _ => by simp, fun _ => by simp⟩, by simp only [Equiv.coe_fn_mk]; fun_prop, by simp only [Equiv.coe_fn_symm_mk]; /-> ⊢ Measurable fun x => (x.2, x.1 - t • x.2) -/ fun_prop⟩
    have : MeasurePreserving E (volume.prod volume) (volume.prod volume) := Measure.measurePreserving_swap.comp ((MeasurePreserving.id volume).skew_product (g := fun x y : Space => y + t • x) (by fun_prop) (.of_forall fun x => map_add_right_eq_self _ _))
    exact (this.integral_comp' f).symm
  let T (n m : ℕ) : ℝ := cF (-P/Q) a c n * cF (-P/Q) b e m * (Q/(P+Q))^n * (Q/(P+Q))^m
  have I (n m) : Integrable (fun x : Space × Space => T n m * ((kr k x.1 * mG n m (P*Q/(P+Q)) (A-B) x.1) * (kr 1 x.2 * mG (a+c-n) (b+e-m) (P+Q) (cen P A Q B) x.2))) (volume.prod volume) :=
    ((ga_i hR _ k (f := fun x => cW x^n * conj (cW x)^m) (by fun_prop)).mul_prod (ga_i hS _ 1 (f := fun x => cW x^(a+c-n) * conj (cW x)^(b+e-m)) (by fun_prop))).const_mul _
  rw [Measure.volume_eq_prod, sh 1, sh (-P/(P+Q))]
  trans ∑ n ∈ range (a+c+1), ∑ m ∈ range (b+e+1), T n m * ((∫ x, kr k x * mG n m (P*Q/(P+Q)) (A-B) x) * ∫ x, kr 1 x * mG (a+c-n) (b+e-m) (P+Q) (cen P A Q B) x)
  · simp only [← integral_prod_mul]; simp only [← integral_const_mul]
    rw [← sum_product', ← integral_finset_sum _ fun i _ => I _ _]; congr 1; ext ⟨d, x⟩
    --> d x : Space  ⊢ (long)
    simp only [one_smul, add_sub_cancel_right]
    --> ⊢ ↑(kr k d) * (mG a b P A (d + (x + (-P / (P + Q)) • d)) * mG c e Q B (x + (-P / (P + Q)) • d)) = ∑ x_1 ∈ range (a + c + 1) ×ˢ range (b + e + 1), ↑(T x_1.1 x_1.2) * (↑(kr k d) * mG x_1.1 x_1.2 (P * Q / (P + Q)) (A - B) d * (↑(kr 1 x) * mG (a + c - x_1.1) (b + e - x_1.2) (P + Q) (cen P A Q B) x))
    have w1 : cW (d + (x + (-P/(P+Q)) • d)) = cW x + (Q/(P+Q):ℝ) * cW d := by
      rw [show Q/(P+Q) = 1 + -P/(P+Q) by field_simp; ring]; simp [cW]; /-> ⊢ ↑(d.ofLp 0) + (↑(x.ofLp 0) + -↑P / (↑P + ↑Q) * ↑(d.ofLp 0)) + (↑(d.ofLp 1) + (↑(x.ofLp 1) + -↑P / (↑P + ↑Q) * ↑(d.ofLp 1))) * Complex.I = ↑(x.ofLp 0) + ↑(x.ofLp 1) * Complex.I + (1 + -↑P / (↑P + ↑Q)) * (↑(d.ofLp 0) + ↑(d.ofLp 1) * Complex.I) -/ ring
    have w2 : cW (x + (-P/(P+Q)) • d) = cW x + (-P/Q:ℝ) * ((Q/(P+Q):ℝ) * cW d) := by
      rw [show -P/(P+Q) = -P/Q*(Q/(P+Q)) by field_simp]; simp [cW]; /-> ⊢ ↑(x.ofLp 0) + -↑P / ↑Q * (↑Q / (↑P + ↑Q)) * ↑(d.ofLp 0) + (↑(x.ofLp 1) + -↑P / ↑Q * (↑Q / (↑P + ↑Q)) * ↑(d.ofLp 1)) * Complex.I = ↑(x.ofLp 0) + ↑(x.ofLp 1) * Complex.I + -↑P / ↑Q * (↑Q / (↑P + ↑Q) * (↑(d.ofLp 0) + ↑(d.ofLp 1) * Complex.I)) -/ ring
    have g : ga P A (d + (x + (-P/(P+Q)) • d)) * ga Q B (x + (-P/(P+Q)) • d) = ga (P*Q/(P+Q)) (A-B) d * ga (P+Q) (cen P A Q B) x := by
      simp only [ga, ← exp_add]; congr 1; simp [rh, cen]; field_simp; ring
    have r (a b c d e f : ℂ) : a*b*c*(d*e*f) = (a*d)*(b*e)*(c*f) := by ring
    conv_lhs => simp only [mG]; rw [r, ← Complex.ofReal_mul, g, w1, w2]; simp only [map_add, map_mul, Complex.conj_ofReal, cF_exp]; rw [sum_mul_sum, ← sum_product', sum_mul, mul_sum]
    --> ⊢ ∑ i ∈ …, ↑(kr k d) * (↑(cF (-P / Q) a c i.1) * (↑(Q / (P + Q)) * cW d) ^ i.1 * cW x ^ (a + c - i.1) * (↑(cF (-P / Q) b e i.2) * (↑(Q / (P + Q)) * (starRingEnd ℂ) (cW d)) ^ i.2 * (starRingEnd ℂ) (cW x) ^ (b + e - i.2)) * ↑(ga (P * Q / (P + Q)) (A - B) d * ga (P + Q) (cen P A Q B) x)) = ∑ x_1 ∈ range (a + c + 1) ×ˢ range (b + e + 1), …
    refine sum_congr rfl fun i _ => ?_
    --> i : ℕ × ℕ;  x✝ : i ∈ range (a + c + 1) ×ˢ range (b + e + 1)
    --> ⊢ … = ↑(T i.1 i.2) * (↑(kr k d) * mG i.1 i.2 (P * Q / (P + Q)) (A - B) d * (↑(kr 1 x) * mG (a + c - i.1) (b + e - i.2) (P + Q) (cen P A Q B) x))
    simp only [T, mG, show kr 1 x = 1 from rfl]; generalize Q/(P+Q) = l; push_cast; /-> l : ℝ  ⊢ (long) -/ ring
  --> ⊢ ∑ n ∈ range (a + c + 1), ∑ m ∈ range (b + e + 1), ↑(T n m) * ((∫ (x : Space), ↑(kr k x) * mG n m (P * Q / (P + Q)) (A - B) x) * ∫ (x : Space), ↑(kr 1 x) * mG (a + c - n) (b + e - m) (P + Q) (cen P A Q B) x) = …
  simp only [mG_int, ← Complex.ofReal_mul, ← Complex.ofReal_sum]; congr 1
  --> ⊢ ∑ i ∈ range (a + c + 1), ∑ i_1 ∈ range (b + e + 1), T i i_1 * ((if i = i_1 then Mo k i 0 (P * Q / (P + Q)) (A - B) else 0) * if a + c - i = b + e - i_1 then Mo 1 (a + c - i) 0 (P + Q) (cen P A Q B) else 0) = if a + c = b + e then eR k a b c e P Q ((A - B) ^ 2) else 0
  simp only [ite_mul, zero_mul, mul_ite, mul_zero]
  --> ⊢ (∑ x ∈ range (a + c + 1), ∑ x_1 ∈ range (b + e + 1), if a + c - x = b + e - x_1 then if x = x_1 then T x x_1 * (Mo k x 0 (P * Q / (P + Q)) (A - B) * Mo 1 (a + c - x) 0 (P + Q) (cen P A Q B)) else 0 else 0) = …
  split_ifs with h
  --> h : a + c = b + e  ⊢ … = eR k a b c e P Q ((A - B) ^ 2)
  · rw [eR, mul_sum, ← h]; refine sum_congr rfl fun n hn => ?_
    --> n : ℕ;  hn : n ∈ range (a + c + 1)  ⊢ (long)
    rw [sum_eq_single_of_mem n hn (fun m _ hm => by simp [hm.symm])]
    have g0 : gm 0 = 1 := by rw [gm]; /-> ⊢ (if 0 = 0 then 1 else if 0 = 1 then 0 else (↑0 - 1) / 2 * gm (0 - 2)) = 1 -/ simp
    have g2 : gm 2 = 1/2 := by rw [gm]; /-> ⊢ (if 2 = 0 then 1 else if 2 = 1 then 0 else (↑2 - 1) / 2 * gm (2 - 2)) = 1 / 2 -/ norm_num [g0]
    have g1 := gm_odd 1 (by simp)
    --> g1 : gm 1 = 0  ⊢ (long)
    have X : (A-B)^2/((P+Q)/(P*Q)) = P*Q/(P+Q)*(A-B)^2 := by field_simp
    have pw : (P+Q)^(a+c) = (P+Q)^(a+c-n)*(P+Q)^n := (pow_sub_mul_pow _ (mem_range_succ_iff.1 hn)).symm
    rw [X, pw]
    rcases hk with rfl|rfl <;> simp only [if_true, Mo2 hR, Mo1 hS, Mo0 hR, T] <;> generalize P+Q = S at hS <;> generalize P*Q/S*(A-B)^2 = y <;>
      simp [sum_range_succ, mo, g0, g1, g2, pp5, div_pow, mul_pow, sqrt_div pi_pos.le, fc, Nat.factorial_succ] <;> field_simp <;> ring
  --> h : ¬a + c = b + e
  --> ⊢ (∑ x ∈ range (a + c + 1), ∑ x_1 ∈ range (b + e + 1), if a + c - x = b + e - x_1 then if x = x_1 then T x x_1 * (Mo k x 0 (P * Q / (P + Q)) (A - B) * Mo 1 (a + c - x) 0 (P + Q) (cen P A Q B)) else 0 else 0) = 0
  · refine sum_eq_zero fun n hn => sum_eq_zero fun m hm => ?_
    --> n : ℕ;  hn : n ∈ range (a + c + 1);  m : ℕ;  hm : m ∈ range (b + e + 1)
    --> ⊢ (if a + c - n = b + e - m then if n = m then T n m * (Mo k n 0 (P * Q / (P + Q)) (A - B) * Mo 1 (a + c - n) 0 (P + Q) (cen P A Q B)) else 0 else 0) = 0
    simp only [mem_range] at hn hm; /-> hn : n < a + c + 1;  hm : m < b + e + 1 -/ split_ifs <;> first | rfl | omega
lemma er_eq {k} (hk : k = 0 ∨ k = 2) (two a b c e P Q D) : er k two a b c e P Q D = eR k a b c e P Q D + if two = 0 then 0 else eR k 0 (a+c) (a+c) 0 P Q D := by
  unfold er; extract_lets N ir x x2 ee up y sx f ta tb F J pw cf
  --> N : ℕ;  ir x x2 ee : ℝ;  up : ℕ;  y sx f ta tb : ℝ;  F J pw : ℕ → ℝ;  cf : ℕ → ℕ → ℕ → ℝ
  --> ⊢ (pp5 / (P * Q * √(P + Q) * (P + Q) ^ N) * ∑ n ∈ range (N + 1), (cf a c n * cf b e n + if two = 0 then 0 else sb N n ^ 2 * pw n) * tb ^ n * fc (N - n) * fc n * if k = 0 then J n else (↑n + 1.5) * ir * J (n + 1) + D * J (n + 2)) = …
  have hJ (n) (h : n ≤ N+k) : J n = JJ n x := by
    refine sum_congr rfl fun i hi => ?_
    --> i : ℕ;  hi : i ∈ range (n + 1)  ⊢ sb n i * F i = sb n i * boys i x
    simp only [mem_range] at hi; congr 1; simp only [F, y, f]; split_ifs with u
    --> hi : i < n + 1;  u : up = 0  ⊢ bz (N + k - i) i x2 ee (boys (N + k) x) = boys i x
    · exact bz_eq _ _ _ _ (by omega)
    --> hi : i < n + 1;  u : ¬up = 0  ⊢ bu i (1 / x2) ee (sp2 * erf sx / sx) = boys i x
    · apply bu_eq; by_contra hx; /-> hx : ¬0 < x  ⊢ False -/ exact u (if_neg fun h => hx (by linarith [h.2]))
  have c1 (n) (h : n ≤ N) : sb N n^2 * pw n = cF ta 0 N n * cF ta N 0 n := by
    rw [cF, min_eq_left h, sum_range_succ, sum_eq_zero fun i hi => by simp [cc, Nat.choose_eq_zero_of_lt (Nat.sub_pos_of_lt (mem_range.1 hi))]]
    --> ⊢ sb N n ^ 2 * pw n = (0 + cc 0 N n n * ta ^ n) * cF ta N 0 n
    rw [sb, mul_pow, pow_right_comm]; simp [cF, cc, pw]; /-> ⊢ ↑(N.choose n) ^ 2 * ta ^ n = ↑(N.choose n) * ta ^ n * ↑(N.choose n) -/ ring
  have c2 : cf = cF ta := rfl
  by_cases t : two = 0 <;> simp only [t, if_true, if_false, add_zero, eR, zero_add, ← mul_add, ← sum_add_distrib] <;> congr 1 <;>
    refine sum_congr rfl fun n hn => ?_ <;> have hn : n ≤ N := mem_range_succ_iff.1 hn <;> split_ifs <;> simp (disch := omega) only [hJ, c1 n hn, c2] <;> simp only [x, ir, ta, tb, N] <;> ring

def Yc (c : ℕ) (x : Space) : ℂ := cW x^(c-6) * conj (cW x)^(6-c)
lemma ex_pos (s m k) : 0 < ex s m k := lt_max_of_lt_right (by norm_num)
def gB (s c k : ℕ) : S1 := smulLeftCLM ℂ (Yc c) (gaS (ex s (am c) k) (zz s (am c) k) (ex_pos ..))
lemma gB_ap (s c k x) : gB s c k x = Yc c x * ga (ex s (am c) k) (zz s (am c) k) x := by
  rw [gB, smulLeftCLM_apply_apply (by unfold Yc; fun_prop)]; /-> ⊢ Yc c x • (gaS (ex s (am c) k) (zz s (am c) k) ⋯) x = Yc c x * ↑(ga (ex s (am c) k) (zz s (am c) k) x) -/ rfl
lemma gB_mul (s a i c k x) : conj (gB s a i x) * gB s c k x = tK s (am a) i (am c) k * mG (6-a+(c-6)) (a-6+(6-c)) (ex s (am a) i + ex s (am c) k) (tC s (am a) i (am c) k) x := by
  have := congrArg Complex.ofReal (ga_mul (add_pos (ex_pos s (am a) i) (ex_pos s (am c) k)) (zz s (am a) i) (zz s (am c) k) x)
  --> this : ↑(ga (ex s (am a) i) (zz s (am a) i) x * ga (ex s (am c) k) (zz s (am c) k) x) = ↑(kk (ex s (am a) i) (zz s (am a) i) (ex s (am c) k) (zz s (am c) k) * ga (ex s (am a) i + ex s (am c) k) (cen (ex s (am a) i) (zz s (am a) i) (ex s (am c) k) (zz s (am c) k)) x)
  push_cast at this
  --> this : ↑(ga (ex s (am a) i) (zz s (am a) i) x) * ↑(ga (ex s (am c) k) (zz s (am c) k) x) = ↑(kk (ex s (am a) i) (zz s (am a) i) (ex s (am c) k) (zz s (am c) k)) * ↑(ga (ex s (am a) i + ex s (am c) k) … x)
  simp only [gB_ap, Yc, mG, tK, tC, map_mul, map_pow, Complex.conj_conj, Complex.conj_ofReal]
  linear_combination (cW x^(6-a+(c-6)) * conj (cW x)^(a-6+(6-c))) * this
lemma e4_eq {s} (hs : s < 2) (a i b j c k d l) : F2 (2*s) (tn (gB s a i) (gB s b j)) (tn (gB s c k) (gB s d l)) = (if a+b = c+d then e4 s 0 a i b j c k d l else 0 : ℝ) := by
  have r (k a b c d : ℂ) : k * (a*b*(c*d)) = (a*c)*(b*d)*k := by ring
  have r2 (k a b c d : ℂ) : (a*b)*(c*d)*k = (a*c)*(k*(b*d)) := by ring
  simp only [F2_ap, tn_ap, map_mul]
  --> ⊢ ∫ (x : Space × Space), ↑(kr (2 * s) (x.1 - x.2)) * ((starRingEnd ℂ) ((gB s a i) x.1) * (starRingEnd ℂ) ((gB s b j) x.2) * ((gB s c k) x.1 * (gB s d l) x.2)) = …
  conv_lhs => enter [2, x]; rw [r, gB_mul, gB_mul, r2]
  --> ⊢ ∫ (x : Space × Space), ↑(tK s (am a) i (am c) k) * ↑(tK s (am b) j (am d) l) * (↑(kr (2 * s) (x.1 - x.2)) * (mG (6 - a + (c - 6)) (a - 6 + (6 - c)) (ex s (am a) i + ex s (am c) k) (tC s (am a) i (am c) k) x.1 * mG (6 - b + (d - 6)) (b - 6 + (6 - d)) (ex s (am b) j + ex s (am d) l) (tC s (am b) j (am d) l) x.2)) = …
  rw [integral_const_mul, E2_eq (by omega) _ _ _ _ (add_pos (ex_pos ..) (ex_pos ..)) (add_pos (ex_pos ..) (ex_pos ..)), e4, er_eq (by omega)]
  simp only [if_true]; split_ifs <;> first | omega | simp
def pA (ty m : ℕ) (a z r t : ℝ) := ∑ u ∈ range (3*ty+1), po ty m a z u * (r^(u/3) * t^(u%3))
def dB (s c ty k : ℕ) : S1 := if ty = 0 then gB s c k else Aop (gB s c k)
lemma Aop_g (f : S1) (m : ℕ) (j : ℂ) (hj : j^2 = -1) (a z : ℝ) (h : ∀ x, f x = (x 0 + x 1 * j)^m * ga a z x) (x) :
    Aop f x = f x * (2.42 + a*(2*m+3) - 2*a^2*(rh x + (x 2-z)^2) : ℝ) := by
  have co (x v : Space) (i) := (hd_co x v i).ofReal_comp
  --> co : ∀ (x v : Space) (i : Fin 3), HasDerivAt (fun y => ↑((x + y • v).ofLp i)) (↑(v.ofLp i)) 0
  have hw (x v : Space) (n : ℕ) := ((co x v 0).fun_add ((co x v 1).mul_const j)).fun_pow n
  --> hw : ∀ (x v : Space) (n : ℕ), HasDerivAt (fun i => (↑((x + i • v).ofLp 0) + ↑((x + i • v).ofLp 1) * j) ^ n) (↑n * (↑((x + 0 • v).ofLp 0) + ↑((x + 0 • v).ofLp 1) * j) ^ (n - 1) * (↑(v.ofLp 0) + ↑(v.ofLp 1) * j)) 0
  have hg (x v : Space) : HasDerivAt (fun t : ℝ => (ga a z (x+t•v) : ℂ)) (ga a z x * (-2*a*(x 0*v 0 + x 1*v 1 + (x 2-z)*v 2))) 0 :=
    (((((hd_co x v 0).fun_pow 2).fun_add ((hd_co x v 1).fun_pow 2)).fun_add (((hd_co x v 2).sub_const z).fun_pow 2)).const_mul (-a)).exp.ofReal_comp.congr_deriv (by simp [ga, rh]; /-> v : Space  ⊢ ↑a * (2 * ↑(x.ofLp 0) * ↑(v.ofLp 0) + 2 * ↑(x.ofLp 1) * ↑(v.ofLp 1) + 2 * (↑(x.ofLp 2) - ↑z) * ↑(v.ofLp 2)) = 2 * ↑a * (↑(x.ofLp 0) * ↑(v.ofLp 0) + ↑(x.ofLp 1) * ↑(v.ofLp 1) + (↑(x.ofLp 2) - ↑z) * ↑(v.ofLp 2)) -/ ring)
  have d1 (v x : Space) : ∂_{v} f x = (m*(v 0+v 1*j)*(x 0+x 1*j)^(m-1) + (x 0+x 1*j)^m * (-2*a*(x 0*v 0 + x 1*v 1 + (x 2-z)*v 2))) * ga a z x := by
    apply dS_eq; simp only [h]; /-> ⊢ HasDerivAt (fun t => (↑((x + t • v).ofLp 0) + ↑((x + t • v).ofLp 1) * j) ^ m * ↑(ga a z (x + t • v))) (… * ↑(ga a z x)) 0 -/ exact ((hw x v m).fun_mul (hg x v)).congr_deriv (by simp; /-> ⊢ ↑m * … * (↑(v.ofLp 0) + ↑(v.ofLp 1) * j) * ↑(ga a z x) + -((↑(x.ofLp 0) + ↑(x.ofLp 1) * j) ^ m * (↑(ga a z x) * (2 * ↑a * …))) = (↑m * (↑(v.ofLp 0) + ↑(v.ofLp 1) * j) * (↑(x.ofLp 0) + ↑(x.ofLp 1) * j) ^ (m - 1) + -((↑(x.ofLp 0) + ↑(x.ofLp 1) * j) ^ m * (2 * ↑a * (↑(x.ofLp 0) * ↑(v.ofLp 0) + ↑(x.ofLp 1) * ↑(v.ofLp 1) + (↑(x.ofLp 2) - ↑z) * ↑(v.ofLp 2))))) * ↑(ga a z x) -/ ring)
  --> d1 : ∀ (v x : Space), (∂_{v} f) x = (↑m * (↑(v.ofLp 0) + ↑(v.ofLp 1) * j) * (↑(x.ofLp 0) + ↑(x.ofLp 1) * j) ^ (m - 1) + (↑(x.ofLp 0) + ↑(x.ofLp 1) * j) ^ m * (-2 * ↑a * (↑(x.ofLp 0) * ↑(v.ofLp 0) + ↑(x.ofLp 1) * ↑(v.ofLp 1) + (↑(x.ofLp 2) - ↑z) * ↑(v.ofLp 2)))) * ↑(ga a z x)
  have d2 (v : Space) := dS_eq (∂_{v} f) v x (((((hw x v (m-1)).const_mul (m*(v 0+v 1*j))).fun_add ((hw x v m).fun_mul (((((co x v 0).mul_const (v 0:ℂ)).fun_add ((co x v 1).mul_const (v 1:ℂ))).fun_add (((co x v 2).sub_const (z:ℂ)).mul_const (v 2:ℂ))).const_mul (-2*a:ℂ)))).fun_mul (hg x v)).congr_of_eventuallyEq (.of_forall fun t => d1 v _))
  have : Aop f x = (2.42:ℝ) * f x - (1/2:ℝ) * ∑ k, ∂_{e3 k} (∂_{e3 k} f) x := by simp [Aop, d3_ap]
  --> this : (Aop f) x = ↑2.42 * f x - ↑(1 / 2) * ∑ k, (∂_{e3 k} (∂_{e3 k} f)) x
  rw [this]; simp only [d2, Fin.sum_univ_three, h]; simp [e3, rh]
  have k (w : ℂ) : m * w^(m-1) * w = m * w^m := by cases m <;> simp; /-> h : ∀ (x : Space), f x = (↑(x.ofLp 0) + ↑(x.ofLp 1) * j) ^ (n✝ + 1) * ↑(ga a z x);  d1 : ∀ (v x : Space), (∂_{v} f) x = (↑(n✝ + 1) * (↑(v.ofLp 0) + ↑(v.ofLp 1) * j) * (↑(x.ofLp 0) + ↑(x.ofLp 1) * j) ^ (n✝ + 1 - 1) + (↑(x.ofLp 0) + ↑(x.ofLp 1) * j) ^ (n✝ + 1) * …) * ↑(ga a z x)  ⊢ (↑n✝ + 1) * w ^ n✝ * w = (↑n✝ + 1) * w ^ (n✝ + 1) -/ ring
  linear_combination (2*a*ga a z x) * k (x 0+x 1*j) - (1/2 * m * (m-1:ℕ) * (x 0+x 1*j)^(m-1-1) * ga a z x) * hj
lemma dB_ap (s c) {ty} (h : ty < 2) (k x t) : dB s c ty k (x + ax t) = Yc c x * (pA ty (am c) (ex s (am c) k) (zz s (am c) k - t) (rh x) (x 2) * ga (ex s (am c) k) (zz s (am c) k - t) x : ℝ) := by
  have e : gB s c k (x + ax t) = Yc c x * ga (ex s (am c) k) (zz s (am c) k - t) x := by
    rw [gB_ap]; congr 1; simp [Yc, cW, ax]; unfold ga; congr 3; simp [rh, ax]; /-> ⊢ (x.ofLp 2 + t - zz s (am c) k) ^ 2 = (x.ofLp 2 - (zz s (am c) k - t)) ^ 2 -/ ring
  interval_cases ty
  --> h : 0 < 2
  --> ⊢ (dB s c 0 k) (x + ax t) = Yc c x * ↑(pA 0 (am c) (ex s (am c) k) (zz s (am c) k - t) (rh x) (x.ofLp 2) * …)
  · simp [dB, e, pA, po]
  --> h : 1 < 2
  --> ⊢ (dB s c 1 k) (x + ax t) = Yc c x * ↑(pA 1 (am c) (ex s (am c) k) (zz s (am c) k - t) (rh x) (x.ofLp 2) * …)
  obtain ⟨j, hj, H⟩ : ∃ j : ℂ, j^2 = -1 ∧ ∀ x : Space, Yc c x = (x 0 + x 1*j)^(am c) := by
    rcases le_total c 6 with h|h
    --> h : c ≤ 6
    · exact ⟨-Complex.I, by simp, by simp [Yc, am, Nat.sub_eq_zero_of_le h, cW]⟩
    --> h : 6 ≤ c
    · exact ⟨Complex.I, by simp, by simp [Yc, am, Nat.sub_eq_zero_of_le h, cW]⟩
  rw [dB, if_neg (by simp), Aop_g _ (am c) j hj (ex s (am c) k) (zz s (am c) k) (fun x => by rw [gB_ap, H]), e]
  --> ⊢ Yc c x * ↑(ga (ex s (am c) k) (zz s (am c) k - t) x) * ↑(2.42 + ex s (am c) k * (2 * ↑(am c) + 3) - 2 * ex s (am c) k ^ 2 * (rh (x + ax t) + ((x + ax t).ofLp 2 - zz s (am c) k) ^ 2)) = …
  simp [pA, po, sum_range_succ, rh, ax]; ring
lemma gd_eq (s t) {k ty tz} (hk : k < 3) (h1 : ty < 2) (h2 : tz < 2) (c d i j) :
    F1 k (ax (zc t)) (dB s c ty i) (dB s d tz j) = (if c = d then gd s t k (am c) ty i tz j else 0 : ℝ) := by
  rw [F1_ap, ← integral_add_right_eq_self _ (ax (zc t))]
  --> ⊢ ∫ (x : Space), ↑(kr k (x + ax (zc t) - ax (zc t))) * ((starRingEnd ℂ) ((dB s c ty i) (x + ax (zc t))) * (dB s d tz j) (x + ax (zc t))) ∂volume = …
  simp only [add_sub_cancel_right, dB_ap _ _ h1, dB_ap _ _ h2, map_mul, Complex.conj_ofReal]
  --> ⊢ ∫ (x : Space), ↑(kr k x) * ((starRingEnd ℂ) (Yc c x) * ↑(pA ty (am c) (ex s (am c) i) (zz s (am c) i - zc t) (rh x) (x.ofLp 2) * ga (ex s (am c) i) (zz s (am c) i - zc t) x) * (Yc d x * ↑(pA tz (am d) (ex s (am d) j) (zz s (am d) j - zc t) (rh x) (x.ofLp 2) * ga (ex s (am d) j) (zz s (am d) j - zc t) x))) ∂volume = …
  have r (k a b c d : ℂ) : k * (a*b*(c*d)) = (a*c)*(k*b*d) := by ring
  conv_lhs => enter [2, x]; rw [r]
  --> ⊢ ∫ (x : Space), (starRingEnd ℂ) (Yc c x) * Yc d x * (↑(kr k x) * … * …) ∂volume = …
  have Y (x) : conj (Yc c x) * Yc d x = cW x^(6-c+(d-6)) * conj (cW x)^(c-6+(6-d)) := by simp [Yc]; /-> ⊢ (starRingEnd ℂ) (cW x) ^ (c - 6) * cW x ^ (6 - c) * (cW x ^ (d - 6) * (starRingEnd ℂ) (cW x) ^ (6 - d)) = … -/ ring
  simp only [Y]; split_ifs with h
  --> h : c = d
  --> ⊢ ∫ (x : Space), cW x ^ (6 - c + (d - 6)) * (starRingEnd ℂ) (cW x) ^ (c - 6 + (6 - d)) * … ∂volume = ↑(gd s t k (am c) ty i tz j)
  · subst h
    --> Y : ∀ (x : Space), (starRingEnd ℂ) (Yc c x) * Yc c x = cW x ^ (6 - c + (c - 6)) * (starRingEnd ℂ) (cW x) ^ (c - 6 + (6 - c))
    --> ⊢ ∫ (x : Space), cW x ^ (6 - c + (c - 6)) * (starRingEnd ℂ) (cW x) ^ (c - 6 + (6 - c)) * (… * ↑(pA tz (am c) (ex s (am c) j) (zz s (am c) j - zc t) (rh x) (x.ofLp 2) * ga (ex s (am c) j) (zz s (am c) j - zc t) x)) ∂volume = ↑(gd s t k (am c) ty i tz j)
    have hp := add_pos (ex_pos s (am c) i) (ex_pos s (am c) j)
    --> hp : 0 < ex s (am c) i + ex s (am c) j
    rw [gd, g1_eq hk _ h1 h2 hp, add_comm (6-c), ← am]; simp only [← mul_pow, WW, ← Complex.ofReal_pow, ← Complex.ofReal_mul]
    rw [integral_complex_ofReal]; congr 1
    simp only [Mo, ← integral_const_mul]
    rw [← sum_product', ← integral_finset_sum _ fun _ _ => (mI_i hp ..).const_mul _, ← integral_const_mul]; congr 1; ext x
    --> x : Space  ⊢ (long)
    have r (w k a b c d : ℝ) : w*(k*(a*b)*(c*d)) = (w*k*(b*d))*(a*c) := by ring
    rw [r, ga_mul hp, pA, pA, sum_mul_sum, ← sum_product', mul_sum, mul_sum]; refine sum_congr rfl fun _ _ => ?_
    --> x✝¹ : ℕ × ℕ;  x✝ : x✝¹ ∈ range (3 * ty + 1) ×ˢ range (3 * tz + 1)  ⊢ (long)
    simp only [mI]; ring
  --> h : ¬c = d
  --> ⊢ ∫ (x : Space), cW x ^ (6 - c + (d - 6)) * (starRingEnd ℂ) (cW x) ^ (c - 6 + (6 - d)) * … ∂volume = ↑0
  · obtain ⟨F, hF⟩ := kr_f k
    --> F : ℝ → ℝ → ℝ;  hF : ∀ (x : Space), kr k x = F (rh x) (x.ofLp 2)
    simp only [hF, ga]
    --> ⊢ ∫ (x : Space), … * (↑(F (rh x) (x.ofLp 2)) * ↑(… * rexp (-ex s (am c) i * (rh x + (x.ofLp 2 - (zz s (am c) i - zc t)) ^ 2))) * ↑(… * rexp (-ex s (am d) j * (rh x + (x.ofLp 2 - (zz s (am d) j - zc t)) ^ 2)))) ∂volume = ↑0
    let G (ty c i) (r z : ℝ) : ℝ := pA ty (am c) (ex s (am c) i) (zz s (am c) i - zc t) r z * rexp (-ex s (am c) i * (r + (z-(zz s (am c) i - zc t))^2))
    exact ch0 (by omega) fun r z => F r z * G ty c i r z * G tz d j r z
end

section
namespace Hy
open Complex (I)
abbrev R4 := EuclideanSpace ℝ (Fin 4)
abbrev T4 := 𝓢(R4, ℂ)
def e4 (k : Fin 4) : R4 := EuclideanSpace.single k 1
def X (u : Fin 4 → ℂ) : T4 →ₗ[ℂ] T4 := (smulLeftCLM ℂ fun x : R4 => ∑ k, u k * x k).toLinearMap
def D (u : Fin 4 → ℂ) : T4 →ₗ[ℂ] T4 := ∑ k, u k • (lineDerivOpCLM ℂ T4 (e4 k)).toLinearMap
lemma X_ap (u f x) : X u f x = (∑ k, u k * x k) * f x := smulLeftCLM_apply_apply (by fun_prop) ..
lemma D_eq (u f) : D u f = ∑ k, u k • ∂_{e4 k} f := by simp [D]
lemma D_ap (u f x) : D u f x = ∑ k, u k * ∂_{e4 k} f x := by simp [D_eq]
lemma XX (u v f) : X u (X v f) = X v (X u f) := by ext; simp only [X_ap]; /-> x✝ : R4  ⊢ (∑ x, u x * ↑(x✝.ofLp x)) * ((∑ x, v x * ↑(x✝.ofLp x)) * f x✝) = (∑ x, v x * ↑(x✝.ofLp x)) * ((∑ x, u x * ↑(x✝.ofLp x)) * f x✝) -/ ring
lemma DD (u v f) : D u (D v f) = D v (D u f) := by
  have h (a b : R4) : ∂_{a} (∂_{b} f) = ∂_{b} (∂_{a} f) := by
    ext x
    --> x : R4  ⊢ (∂_{a} (∂_{b} f)) x = (∂_{b} (∂_{a} f)) x
    have k (a b : R4) : ∂_{a} (∂_{b} f) x = iteratedFDeriv ℝ 2 f x ![a,b] := by
      rw [← iteratedLineDerivOp_eq_iteratedFDeriv]; /-> ⊢ (∂_{a} (∂_{b} f)) x = (∂^{![a, b]} f) x -/ rfl
    --> k : ∀ (a b : R4), (∂_{a} (∂_{b} f)) x = (iteratedFDeriv ℝ 2 (⇑f) x) ![a, b]
    simp only [k, iteratedFDeriv_two_apply]
    --> ⊢ ((fderiv ℝ (fderiv ℝ ⇑f) x) (![a, b] 0)) (![a, b] 1) = ((fderiv ℝ (fderiv ℝ ⇑f) x) (![b, a] 0)) (![b, a] 1)
    exact (f.smooth 2).contDiffAt.isSymmSndFDerivAt (by simp) _ _
  --> h : ∀ (a b : R4), ∂_{a} (∂_{b} f) = ∂_{b} (∂_{a} f)
  rw [D_eq v f, D_eq u f]; simp only [map_sum, map_smul]; simp only [D_eq, smul_sum]
  --> ⊢ ∑ x, ∑ x_1, v x • u x_1 • ∂_{e4 x_1} (∂_{e4 x} f) = ∑ x, ∑ x_1, u x • v x_1 • ∂_{e4 x_1} (∂_{e4 x} f)
  rw [sum_comm]; /-> ⊢ ∑ y, ∑ x, v x • u y • ∂_{e4 y} (∂_{e4 x} f) = ∑ x, ∑ x_1, u x • v x_1 • ∂_{e4 x_1} (∂_{e4 x} f) -/ exact sum_congr rfl fun _ _ => sum_congr rfl fun _ _ => by rw [h, smul_comm]
lemma DX (u v f) : D u (X v f) = X v (D u f) + (∑ k, u k * v k) • f := by
  ext x
  --> x : R4  ⊢ ((D u) ((X v) f)) x = ((X v) ((D u) f) + (∑ k, u k * v k) • f) x
  have h (a : R4) : ∂_{a} (X v f) x = (∑ k, v k * a k) * f x + (∑ k, v k * x k) * ∂_{a} f x := by
    apply dS_eq; simp only [X_ap]
    --> ⊢ HasDerivAt (fun t => (∑ x_1, v x_1 * ↑((x + t • a).ofLp x_1)) * f (x + t • a)) ((∑ x, v x * ↑(a.ofLp x)) * f x + (∑ x_1, v x_1 * ↑(x.ofLp x_1)) * (∂_{a} f) x) 0
    exact ((HasDerivAt.fun_sum fun k _ => (hd_co x a k).ofReal_comp.const_mul (v k)).fun_mul (dS_has f a x)).congr_deriv (by simp)
  --> h : ∀ (a : R4), (∂_{a} ((X v) f)) x = (∑ k, v k * ↑(a.ofLp k)) * f x + (∑ k, v k * ↑(x.ofLp k)) * (∂_{a} f) x
  simp [D_ap, h, X_ap, Fin.sum_univ_four, e4]; ring
def L : T4 →L[ℂ] Lp ℂ 2 (volume : Measure R4) := toLpCLM ℂ ℂ 2 volume
lemma L_in (f g) : inner ℂ (L f) (L g) = ∫ x, conj (f x) * g x := by simp [L, mul_comm]
lemma Xa (u f g) : inner ℂ (L (X u f)) (L g) = inner ℂ (L f) (L (X (star u) g)) := by
  simp only [L_in, X_ap]; congr 1; ext; simp; /-> x✝ : R4  ⊢ (∑ x, (starRingEnd ℂ) (u x) * ↑(x✝.ofLp x)) * (starRingEnd ℂ) (f x✝) * g x✝ = (starRingEnd ℂ) (f x✝) * ((∑ x, (starRingEnd ℂ) (u x) * ↑(x✝.ofLp x)) * g x✝) -/ ring
lemma Da (u f g) : inner ℂ (L (D u f)) (L g) = -inner ℂ (L f) (L (D (star u) g)) := by
  simp only [D_eq, map_sum, map_smul, sum_inner, inner_sum, inner_smul_left, inner_smul_right, L_in, dS_ibp]; /-> ⊢ ∑ x, (starRingEnd ℂ) (u x) * ∫ (x_1 : R4), (starRingEnd ℂ) ((∂_{e4 x} f) x_1) * g x_1 = -∑ x, star u x * -∫ (x_1 : R4), (starRingEnd ℂ) ((∂_{e4 x} f) x_1) * g x_1 -/ simp
def U : Fin 4 → Fin 4 → ℂ := ![![1,I,0,0], ![1,-I,0,0], ![0,0,1,I], ![0,0,1,-I]]
lemma UU (i j) : ∑ k, star (U i) k * U j k = if i = j then 2 else 0 := by
  fin_cases i <;> fin_cases j <;> simp [U, Fin.sum_univ_four] <;> norm_num
def c (j : Fin 4) := (22/5:ℂ) • X (U j) - D (U j)
def b (j : Fin 4) := (22/5:ℂ) • X (star (U j)) + D (star (U j))
lemma c_ap (j f) : c j f = (22/5:ℂ) • X (U j) f - D (U j) f := rfl
lemma b_ap (j f) : b j f = (22/5:ℂ) • X (star (U j)) f + D (star (U j)) f := rfl
lemma UU' (i j) : ∑ k, U j k * star (U i) k = if i = j then 2 else 0 := by rw [← UU]; /-> ⊢ ∑ k, U j k * star (U i) k = ∑ k, star (U i) k * U j k -/ simp only [mul_comm]
lemma cc (i j f) : c i (c j f) = c j (c i f) := by
  simp only [c_ap, map_sub, map_smul, DX, XX (U i) (U j), DD (U i) (U j), mul_comm (U i _)]; /-> ⊢ (22 / 5) • ((22 / 5) • (X (U j)) ((X (U i)) f) - ((X (U j)) ((D (U i)) f) + (∑ x, U j x * U i x) • f)) - ((22 / 5) • (X (U i)) ((D (U j)) f) - (D (U j)) ((D (U i)) f)) = (22 / 5) • ((22 / 5) • (X (U j)) ((X (U i)) f) - ((X (U i)) ((D (U j)) f) + (∑ k, U j k * U i k) • f)) - ((22 / 5) • (X (U j)) ((D (U i)) f) - (D (U j)) ((D (U i)) f)) -/ module
lemma bc (i j f) : b i (c j f) = c j (b i f) + (if i = j then 88/5 else 0 : ℂ) • f := by
  simp only [c_ap, b_ap, map_add, map_sub, map_smul, DX, XX (star (U i)) (U j), DD (star (U i)) (U j), UU, UU']; split_ifs <;> module
lemma ca (j f g) : inner ℂ (L (c j f)) (L g) = inner ℂ (L f) (L (b j g)) := by
  simp only [c_ap, b_ap, map_add, map_sub, map_smul, inner_sub_left, inner_add_right, inner_smul_left, inner_smul_right, Xa, Da, map_div₀, map_ofNat]; /-> ⊢ 22 / 5 * inner ℂ (L f) (L ((X (star (U j))) g)) - -inner ℂ (L f) (L ((D (star (U j))) g)) = 22 / 5 * inner ℂ (L f) (L ((X (star (U j))) g)) + inner ℂ (L f) (L ((D (star (U j))) g)) -/ ring
lemma ba (j f g) : inner ℂ (L (b j f)) (L g) = inner ℂ (L f) (L (c j g)) := by rw [← inner_conj_symm, ← ca, inner_conj_symm]
def G (a : ℝ) (h : 1 ≤ a) : T4 := expS (fun x : R4 => -a * ‖x‖^2) (by fun_prop) ⟨1, fun x => by nlinarith [sq_nonneg (‖x‖-1/2), sq_nonneg ‖x‖]⟩
def vac := G (11/5) (by norm_num)
lemma n4 (x : R4) : ‖x‖^2 = ∑ k, x k^2 := by simp [EuclideanSpace.norm_sq_eq]
lemma bv (j) : b j vac = 0 := by
  ext x
  --> x : R4  ⊢ ((b j) vac) x = 0 x
  have h (a : R4) : ∂_{a} vac x = vac x * (-11/5 * ∑ k, 2 * x k * a k : ℝ) := by
    apply dS_eq; simp only [vac, G, expS_ap, n4]
    --> ⊢ HasDerivAt (fun t => ↑(rexp (-(11 / 5) * ∑ x_1, (x + t • a).ofLp x_1 ^ 2))) (↑(rexp (-(11 / 5) * ∑ x_1, x.ofLp x_1 ^ 2)) * ↑(-11 / 5 * ∑ x_1, 2 * x.ofLp x_1 * a.ofLp x_1)) 0
    exact ((HasDerivAt.fun_sum fun k _ => (hd_co x a k).fun_pow 2).const_mul _).exp.ofReal_comp.congr_deriv (by simp; /-> ⊢ -(Complex.exp (-(11 / 5 * ∑ x_1, ↑(x.ofLp x_1) ^ 2)) * (11 / 5 * ∑ x_1, 2 * ↑(x.ofLp x_1) * ↑(a.ofLp x_1))) = Complex.exp (-(11 / 5 * ∑ x_1, ↑(x.ofLp x_1) ^ 2)) * (-11 / 5 * ∑ x_1, 2 * ↑(x.ofLp x_1) * ↑(a.ofLp x_1)) -/ ring_nf)
  --> h : ∀ (a : R4), (∂_{a} vac) x = vac x * ↑(-11 / 5 * ∑ k, 2 * x.ofLp k * a.ofLp k)
  simp [b_ap, X_ap, D_ap, h, Fin.sum_univ_four, e4]; ring
instance : LeftCommutative fun j f => c j f := ⟨cc⟩
def e (m : Multiset (Fin 4)) : T4 := m.foldr (fun j f => c j f) vac
lemma ec (j m) : e (j ::ₘ m) = c j (e m) := Multiset.foldr_cons ..
lemma e0 : e 0 = vac := rfl
lemma eig (j m) : c j (b j (e m)) = (88/5 * m.count j : ℂ) • e m := by
  induction m using Multiset.induction with
  --> ⊢ (c j) ((b j) (e 0)) = (88 / 5 * ↑(Multiset.count j 0)) • e 0
  | empty => simp [e0, bv]
  | cons i m h =>
    --> i : Fin 4;  h : (c j) ((b j) (e m)) = (88 / 5 * ↑(Multiset.count j m)) • e m
    --> ⊢ (c j) ((b j) (e (i ::ₘ m))) = (88 / 5 * ↑(Multiset.count j (i ::ₘ m))) • e (i ::ₘ m)
    rw [ec, bc, map_add, cc, h]; by_cases k : j = i <;> simp [k]; /-> k : j = i  ⊢ (88 / 5 * ↑(Multiset.count i m)) • (c i) (e m) + (88 / 5) • (c i) (e m) = (88 / 5 * (↑(Multiset.count i m) + 1)) • (c i) (e m) -/ module
lemma eig' (j m f) : inner ℂ (L (e m)) (L (c j (b j f))) = 88/5 * m.count j * inner ℂ (L (e m)) (L f) := by
  rw [← ba, ← ca, eig, map_smul, inner_smul_left]; /-> ⊢ (starRingEnd ℂ) (88 / 5 * ↑(Multiset.count j m)) * inner ℂ (L (e m)) (L f) = … -/ simp [map_ofNat]
lemma spX (u) : ∀ f ∈ Submodule.span ℂ (Set.range e), X u f ∈ Submodule.span ℂ (Set.range e) := by
  set S := Submodule.span ℂ (Set.range e)
  --> ⊢ ∀ f ∈ S, (X u) f ∈ S
  have he (m) : e m ∈ S := Submodule.subset_span ⟨m, rfl⟩
  have st (T : T4 →ₗ[ℂ] T4) (h : ∀ m, T (e m) ∈ S) : S ≤ S.comap T := Submodule.span_le.2 (Set.range_subset_iff.2 h)
  have hc (j) := st (c j) fun m => by rw [← ec]; /-> j : Fin 4;  m : Multiset (Fin 4)  ⊢ e (j ::ₘ m) ∈ S -/ apply he
  --> hc : ∀ (j : Fin 4), S ≤ Submodule.comap (c j) S
  have hb (j) := st (b j) fun m => by
    --> j : Fin 4;  m : Multiset (Fin 4)  ⊢ (b j) (e m) ∈ S
    induction m using Multiset.induction with
    --> ⊢ (b j) (e 0) ∈ S
    | empty => simp [e0, bv]
    --> i : Fin 4;  h : (b j) (e m) ∈ S  ⊢ (b j) (e (i ::ₘ m)) ∈ S
    | cons i m h => rw [ec, bc]; /-> ⊢ (c i) ((b j) (e m)) + (if j = i then 88 / 5 else 0) • e m ∈ S -/ exact S.add_mem (hc i h) (S.smul_mem _ (he m))
  --> hb : ∀ (j : Fin 4), S ≤ Submodule.comap (b j) S
  intro f hf
  --> f : T4;  hf : f ∈ S
  have : X u f = ∑ j, ((5/88 * ∑ k, u k * star (U j) k) • c j f + (5/88 * ∑ k, u k * U j k) • b j f) := by
    ext x; simp [Fin.sum_univ_four, c_ap, b_ap, X_ap, D_ap, U]; ring_nf; simp only [Complex.I_sq]; /-> x : R4  ⊢ u 0 * ↑(x.ofLp 0) * f x + u 1 * ↑(x.ofLp 1) * f x + u 2 * ↑(x.ofLp 2) * f x + u 3 * ↑(x.ofLp 3) * f x = u 0 * ↑(x.ofLp 0) * f x - u 1 * ↑(x.ofLp 1) * f x * -1 + u 2 * ↑(x.ofLp 2) * f x - u 3 * ↑(x.ofLp 3) * f x * -1 -/ ring
  rw [this]; /-> ⊢ ∑ j, ((5 / 88 * ∑ k, u k * star (U j) k) • (c j) f + (5 / 88 * ∑ k, u k * U j k) • (b j) f) ∈ S -/ exact S.sum_mem fun j _ => S.add_mem (S.smul_mem _ (hc j hf)) (S.smul_mem _ (hb j hf))
open FourierTransform in
lemma compl (v : Lp ℂ 2 (volume : Measure R4)) (h : ∀ m, inner ℂ (L (e m)) v = 0) : v = 0 := by
  have h1 : ∀ f ∈ Submodule.span ℂ (Set.range e), inner ℂ (L f) v = 0 := fun f hf => by
    --> f : T4;  hf : f ∈ Submodule.span ℂ (Set.range e)  ⊢ inner ℂ (L f) v = 0
    induction hf using Submodule.span_induction with
    --> x : T4;  k : x ∈ Set.range e  ⊢ inner ℂ (L x) v = 0
    | mem x k => obtain ⟨m, rfl⟩ := k; /-> m : Multiset (Fin 4)  ⊢ inner ℂ (L (e m)) v = 0 -/ exact h m
    --> ⊢ inner ℂ (L 0) v = 0
    | zero => simp
    --> hx✝ : x✝ ∈ Submodule.span ℂ (Set.range e);  hy✝ : y✝ ∈ Submodule.span ℂ (Set.range e)
    --> a : inner ℂ (L x✝) v = 0;  b : inner ℂ (L y✝) v = 0  ⊢ inner ℂ (L (x✝ + y✝)) v = 0
    | add _ _ _ _ a b => simp [inner_add_left, a, b]
    --> a✝ : ℂ;  hx✝ : x✝ ∈ Submodule.span ℂ (Set.range e);  a : inner ℂ (L x✝) v = 0
    --> ⊢ inner ℂ (L (a✝ • x✝)) v = 0
    | smul _ _ _ a => rw [map_smul, inner_smul_left, a, mul_zero]
  have In (f : T4) : Integrable fun x => f x * v x := (f.memLp 2).integrable_mul (Lp.memLp v)
  have h2 (y : R4) (n : ℕ) : ∫ x, (inner ℝ x y * I)^n * (vac x * v x) = 0 := by
    obtain ⟨f, a, b⟩ : ∃ f ∈ Submodule.span ℂ (Set.range e), ∀ x, conj (f x) = (inner ℝ x y * I)^n * vac x := by
      induction n with
      --> ⊢ ∃ f ∈ Submodule.span ℂ (Set.range e), ∀ (x : R4), (starRingEnd ℂ) (f x) = (↑(inner ℝ x y) * I) ^ 0 * vac x
      | zero => exact ⟨vac, Submodule.subset_span ⟨0, rfl⟩, by simp only [vac, G, expS_ap, Complex.conj_ofReal]; /-> ⊢ ∀ (x : R4), ↑(rexp (-(11 / 5) * ‖x‖ ^ 2)) = (↑(inner ℝ x y) * I) ^ 0 * ↑(rexp (-(11 / 5) * ‖x‖ ^ 2)) -/ simp⟩
      | succ n ih =>
        --> ih : ∃ f ∈ Submodule.span ℂ (Set.range e), ∀ (x : R4), (starRingEnd ℂ) (f x) = (↑(inner ℝ x y) * I) ^ n * vac x
        --> ⊢ ∃ f ∈ Submodule.span ℂ (Set.range e), ∀ (x : R4), (starRingEnd ℂ) (f x) = (↑(inner ℝ x y) * I) ^ (n + 1) * vac x
        obtain ⟨f, a, b⟩ := ih
        --> f : T4;  a : f ∈ Submodule.span ℂ (Set.range e)
        --> b : ∀ (x : R4), (starRingEnd ℂ) (f x) = (↑(inner ℝ x y) * I) ^ n * vac x
        refine ⟨_, spX (fun k => -I * y k) f a, fun x => ?_⟩
        --> x : R4
        --> ⊢ (starRingEnd ℂ) (((X fun k => -I * ↑(y.ofLp k)) f) x) = (↑(inner ℝ x y) * I) ^ (n + 1) * vac x
        rw [X_ap, map_mul, b, pow_succ]; simp [PiLp.inner_apply, Fin.sum_univ_four]; ring
    rw [← h1 f a, L2.inner_def]; refine integral_congr_ae ((f.coeFn_toLp 2 volume).mono fun x hx => ?_)
    --> x : R4;  hx : ↑↑(toLp f 2 volume) x = f x
    --> ⊢ (fun x => (↑(inner ℝ x y) * I) ^ n * (vac x * ↑↑v x)) x = (fun a => inner ℂ (↑↑(L f) a) (↑↑v a)) x
    simp [L, hx, b]; /-> ⊢ (↑(inner ℝ x y) * I) ^ n * (vac x * ↑↑v x) = ↑↑v x * ((↑(inner ℝ x y) * I) ^ n * vac x) -/ ring
  have sc (t : ℂ) : HasSum (fun n : ℕ => t^n / n.factorial) (Complex.exp t) := by rw [Complex.exp_eq_exp_ℂ]; /-> ⊢ HasSum (fun n => t ^ n / ↑n.factorial) (NormedSpace.exp t) -/ exact NormedSpace.expSeries_div_hasSum_exp t
  have h3 (y : R4) : ∫ x, Complex.exp (inner ℝ x y * I) * (vac x * v x) = 0 := by
    have sr (t : ℝ) : HasSum (fun n : ℕ => t^n / n.factorial) (rexp t) := by rw [Real.exp_eq_exp_ℝ]; exact NormedSpace.expSeries_div_hasSum_exp t
    have := hasSum_integral_of_dominated_convergence (μ := volume) (F := fun (n : ℕ) (x : R4) => (inner ℝ x y * I)^n / n.factorial * (vac x * v x))
      (f := fun x => Complex.exp (inner ℝ x y * I) * (vac x * v x)) (fun n x => (‖x‖^2+‖y‖^2)^n / n.factorial * ‖vac x * v x‖)
      (fun n => (Continuous.aestronglyMeasurable (by fun_prop)).fun_mul (In vac).1)
      (fun n => .of_forall fun x => by
        --> n : ℕ;  x : R4
        --> ⊢ ‖(↑(inner ℝ x y) * I) ^ n / ↑n.factorial * (vac x * ↑↑v x)‖ ≤ (‖x‖ ^ 2 + ‖y‖ ^ 2) ^ n / ↑n.factorial * ‖vac x * ↑↑v x‖
        rw [norm_mul]; gcongr; simp; gcongr; /-> ⊢ |inner ℝ x y| ≤ ‖x‖ ^ 2 + ‖y‖ ^ 2 -/ nlinarith [abs_real_inner_le_norm x y, sq_nonneg (‖x‖-‖y‖)])
      (.of_forall fun x => (sr _).summable.mul_right _)
      (((In (G (6/5) (by norm_num))).norm.const_mul (rexp (‖y‖^2))).congr (.of_forall fun x => by
        --> x : R4
        --> ⊢ (fun x => rexp (‖y‖ ^ 2) * ‖(G (6 / 5) ⋯) x * ↑↑v x‖) x = (fun a => ∑' (n : ℕ), (‖a‖ ^ 2 + ‖y‖ ^ 2) ^ n / ↑n.factorial * ‖vac a * ↑↑v a‖) x
        simp only [tsum_mul_right, (sr _).tsum_eq, norm_mul, vac, G, expS_ap, Complex.norm_real, norm_eq_abs, abs_exp, ← mul_assoc, ← exp_add]; /-> ⊢ rexp (‖y‖ ^ 2 + -(6 / 5) * ‖x‖ ^ 2) * ‖↑↑v x‖ = rexp (‖x‖ ^ 2 + ‖y‖ ^ 2 + -(11 / 5) * ‖x‖ ^ 2) * ‖↑↑v x‖ -/ ring_nf))
      (.of_forall fun x => (sc (inner ℝ x y * I)).mul_right (vac x * v x))
    --> this : HasSum (fun n => ∫ (a : R4), (↑(inner ℝ a y) * I) ^ n / ↑n.factorial * (vac a * ↑↑v a)) (∫ (a : R4), Complex.exp (↑(inner ℝ a y) * I) * (vac a * ↑↑v a))
    simp only [div_mul_eq_mul_div, integral_div, h2, zero_div] at this
    --> this : HasSum (fun n => 0) (∫ (a : R4), Complex.exp (↑(inner ℝ a y) * I) * (vac a * ↑↑v a))
    exact this.unique hasSum_zero
  have h4 (g : T4) : ∫ x, 𝓕 g x * (vac x * v x) = 0 := by
    refine (VectorFourier.integral_fourierIntegral_smul_eq_flip (L := innerₗ R4) continuous_fourierChar continuous_inner (g.integrable (μ := volume)) (In vac)).trans ?_
    --> ⊢ ∫ (x : R4), g x • VectorFourier.fourierIntegral 𝐞 volume (innerₗ R4).flip (fun x => vac x * ↑↑v x) x = 0
    refine integral_eq_zero_of_ae (.of_forall fun y => smul_eq_zero_of_right _ ?_)
    --> y : R4  ⊢ VectorFourier.fourierIntegral 𝐞 volume (innerₗ R4).flip (fun x => vac x * ↑↑v x) y = 0
    rw [← h3 ((-2*π) • y), VectorFourier.fourierIntegral]; congr 1; ext x
    --> x : R4
    --> ⊢ 𝐞 (-((innerₗ R4).flip x) y) • (vac x * ↑↑v x) = Complex.exp (↑(inner ℝ x ((-2 * π) • y)) * I) * (vac x * ↑↑v x)
    simp [Circle.smul_def, fourierChar_apply, inner_smul_right, real_inner_comm, -mul_eq_mul_right_iff]
  have := ae_eq_zero_of_integral_contDiff_smul_eq_zero (In vac).locallyIntegrable fun g a b => by
    --> g : R4 → ℝ;  a : ContDiff ℝ (↑⊤) g;  b : HasCompactSupport g  ⊢ ∫ (x : R4), g x • (vac x * ↑↑v x) = 0
    have := h4 (𝓕⁻ (SchwartzMap.postcompCLM (𝕜 := ℝ) Complex.ofRealCLM (b.toSchwartzMap a)))
    --> this : ∫ (x : R4), (𝓕 (𝓕⁻ ((postcompCLM Complex.ofRealCLM) (b.toSchwartzMap a)))) x * (vac x * ↑↑v x) = 0
    rw [fourier_fourierInv_eq] at this; /-> this : ∫ (x : R4), ((postcompCLM Complex.ofRealCLM) (b.toSchwartzMap a)) x * (vac x * ↑↑v x) = 0 -/ exact this
  --> this : ∀ᵐ (x : R4), vac x * ↑↑v x = 0
  rw [Lp.eq_zero_iff_ae_eq_zero]; /-> ⊢ ↑↑v =ᵐ[volume] 0 -/ exact this.mono fun x h => by simpa [vac, G] using h
lemma spec (F : T4) (h : ∀ m : Multiset (Fin 4), ∑ j, m.count j < 12 → inner ℂ (L (e m)) (L F) = 0) :
    88/5*12 * (inner ℂ (L F) (L F)).re ≤ (inner ℂ (L F) (L (∑ j, c j (b j F)))).re := by
  let v (m : {m // L (e m) ≠ 0}) := ((‖L (e m)‖:ℂ))⁻¹ • L (e m)
  have on : Orthonormal ℂ v := ⟨fun m => norm_smul_inv_norm m.2, fun m n k => by
    --> m n : { m // L (e m) ≠ 0 };  k : m ≠ n  ⊢ (fun i j => inner ℂ (v i) (v j) = 0) m n
    have : inner ℂ (L (e m)) (L (e n)) = 0 := by
      by_contra z; refine k (Subtype.ext (Multiset.ext.2 fun j => ?_))
      --> z : ¬inner ℂ (L (e ↑m)) (L (e ↑n)) = 0;  j : Fin 4  ⊢ Multiset.count j ↑m = Multiset.count j ↑n
      have := eig' j m (e n); rw [eig, map_smul, inner_smul_right] at this
      --> this : 88 / 5 * ↑(Multiset.count j ↑n) * inner ℂ (L (e ↑m)) (L (e ↑n)) = 88 / 5 * ↑(Multiset.count j ↑m) * inner ℂ (L (e ↑m)) (L (e ↑n))
      simpa [z] using this.symm
    simp only [v, inner_smul_left, inner_smul_right, this, mul_zero]⟩
  let B := HilbertBasis.mkOfOrthogonalEqBot on ((Submodule.eq_bot_iff _).2 fun x hx => compl x fun m => by
    --> x : ↥(Lp ℂ 2 volume);  hx : x ∈ (Submodule.span ℂ (Set.range v))ᗮ;  m : Multiset (Fin 4)
    --> ⊢ inner ℂ (L (e m)) x = 0
    by_cases z : L (e m) = 0; /-> z : L (e m) = 0 -/ simp [z]
    --> z : ¬L (e m) = 0
    have := hx _ (Submodule.subset_span ⟨⟨m, z⟩, rfl⟩)
    --> this : inner ℂ (v ⟨m, z⟩) x = 0
    simp only [v, inner_smul_left] at this; /-> this : (starRingEnd ℂ) (↑‖L (e m)‖)⁻¹ * inner ℂ (L (e m)) x = 0 -/ simpa [z] using this)
  refine hasSum_le (fun m => ?_) ((Complex.hasSum_re (B.hasSum_inner_mul_inner _ _)).mul_left _) (Complex.hasSum_re (B.hasSum_inner_mul_inner _ _))
  --> m : { m // L (e m) ≠ 0 }
  --> ⊢ 88 / 5 * 12 * (inner ℂ (L F) (B m) * inner ℂ (B m) (L F)).re ≤ (inner ℂ (L F) (B m) * inner ℂ (B m) (L (∑ j, (c j) ((b j) F)))).re
  simp only [B, HilbertBasis.coe_mkOfOrthogonalEqBot]
  --> ⊢ 88 / 5 * 12 * (inner ℂ (L F) (v m) * inner ℂ (v m) (L F)).re ≤ (inner ℂ (L F) (v m) * inner ℂ (v m) (L (∑ j, (c j) ((b j) F)))).re
  have : inner ℂ (v m) (L (∑ j, c j (b j F))) = (88/5 * (∑ j, m.1.count j : ℕ) : ℝ) * inner ℂ (v m) (L F) := by
    simp only [v, inner_smul_left, map_sum, inner_sum, eig']; simp only [Fin.sum_univ_four]; push_cast; ring
  rw [this, mul_left_comm, Complex.re_ofReal_mul]
  --> ⊢ … ≤ 88 / 5 * ↑(∑ j, Multiset.count j ↑m) * (inner ℂ (L F) (v m) * inner ℂ (v m) (L F)).re
  by_cases k : ∑ j, m.1.count j < 12
  --> k : ∑ j, Multiset.count j ↑m < 12
  · simp only [v, inner_smul_left, h _ k]; /-> ⊢ 88 / 5 * 12 * (inner ℂ (L F) ((↑‖L (e ↑m)‖)⁻¹ • L (e ↑m)) * ((starRingEnd ℂ) (↑‖L (e ↑m)‖)⁻¹ * 0)).re ≤ … * (inner ℂ (L F) ((↑‖L (e ↑m)‖)⁻¹ • L (e ↑m)) * ((starRingEnd ℂ) (↑‖L (e ↑m)‖)⁻¹ * 0)).re -/ simp
  --> k : ¬∑ j, Multiset.count j ↑m < 12
  · rw [← inner_conj_symm]; gcongr; exact ri_nn _; /-> ⊢ 12 ≤ ↑(∑ j, Multiset.count j ↑m) -/ exact_mod_cast not_lt.1 k
def KS (x : R4) : Space := (2*(x 0*x 2+x 1*x 3)) • e3 0 + (2*(x 1*x 2-x 0*x 3)) • e3 1 + (x 0*x 0+x 1*x 1-x 2*x 2-x 3*x 3) • e3 2
lemma KS_n (x) : ‖KS x‖ = ‖x‖^2 := by
  rw [← sq_eq_sq₀ (by positivity) (by positivity), nsq, n4]; simp [KS, rh, e3, Fin.sum_univ_four]; /-> ⊢ (2 * (x.ofLp 0 * x.ofLp 2 + x.ofLp 1 * x.ofLp 3)) ^ 2 + (2 * (x.ofLp 1 * x.ofLp 2 - x.ofLp 0 * x.ofLp 3)) ^ 2 + (x.ofLp 0 * x.ofLp 0 + x.ofLp 1 * x.ofLp 1 - x.ofLp 2 * x.ofLp 2 - x.ofLp 3 * x.ofLp 3) ^ 2 = (x.ofLp 0 ^ 2 + x.ofLp 1 ^ 2 + x.ofLp 2 ^ 2 + x.ofLp 3 ^ 2) ^ 2 -/ ring
def pb (C : Space) : S1 →L[ℂ] T4 := compCLM ℂ (g := fun x => KS x + C) (by unfold KS; fun_prop) ⟨1, 1+‖C‖, fun x => by
  --> ⊢ ‖x‖ ≤ (1 + ‖C‖) * (1 + ‖KS x + C‖) ^ 1
  have := norm_le_add_norm_add (KS x) C; rw [KS_n] at this
  --> this : ‖x‖ ^ 2 ≤ ‖KS x + C‖ + ‖C‖
  nlinarith [sq_nonneg (‖x‖-1/2), mul_nonneg (norm_nonneg C) (norm_nonneg (KS x + C))]⟩
lemma pb_ap (C f x) : pb C f x = f (KS x + C) := rfl
lemma pb_d (C f x) (v : R4) : ∂_{v} (pb C f) x = 2 * ((v 0*x 2+x 0*v 2+v 1*x 3+x 1*v 3) * d3 0 f (KS x + C) + (v 1*x 2+x 1*v 2-v 0*x 3-x 0*v 3) * d3 1 f (KS x + C) + (v 0*x 0+v 1*x 1-v 2*x 2-v 3*x 3) * d3 2 f (KS x + C)) := by
  apply dS_eq
  --> ⊢ HasDerivAt (fun t => ((pb C) f) (x + t • v)) (2 * …) 0
  have m (i j) := (hd_co x v i).fun_mul (hd_co x v j)
  --> m : ∀ (i j : Fin 4), HasDerivAt (fun i_1 => (x + i_1 • v).ofLp i * (x + i_1 • v).ofLp j) (v.ofLp i * (x + 0 • v).ofLp j + (x + 0 • v).ofLp i * v.ofLp j) 0
  have k : HasDerivAt (fun t : ℝ => KS (x+t•v) + C) _ 0 := ((((((m 0 2).fun_add (m 1 3)).const_mul 2).smul_const (e3 0)).fun_add ((((m 1 2).fun_sub (m 0 3)).const_mul 2).smul_const (e3 1))).fun_add
    (((((m 0 0).fun_add (m 1 1)).fun_sub (m 2 2)).fun_sub (m 3 3)).smul_const (e3 2))).add_const C
  refine (f.differentiableAt.hasFDerivAt.comp_hasDerivAt 0 k).congr_deriv ?_
  simp only [map_add, map_smul]; simp [d3_ap, lineDerivOp_apply_eq_fderiv]; ring
open ENNReal in
lemma rad {a : ℝ} (ha : 0 < a) (g : ℝ → ℝ≥0∞) : ∫⁻ r in Set.Ioi (0:ℝ), ENNReal.ofReal (2*(a/r^3+r)) * g (a/r^2-r^2) = ∫⁻ z, g z := by
  have im : (fun r : ℝ => a/r^2-r^2) '' Set.Ioi 0 = Set.univ := Set.eq_univ_of_forall fun z => by
    --> z : ℝ  ⊢ z ∈ (fun r => a / r ^ 2 - r ^ 2) '' Set.Ioi 0
    have q := sq_sqrt (show 0 ≤ z^2+4*a by positivity)
    --> q : √(z ^ 2 + 4 * a) ^ 2 = z ^ 2 + 4 * a
    have p : 0 < (√(z^2+4*a)-z)/2 := by linarith [lt_sqrt_of_sq_lt (show z^2 < z^2+4*a by linarith)]
    refine ⟨_, sqrt_pos.2 p, ?_⟩; simp only [sq_sqrt p.le]; rw [sub_eq_iff_eq_add, div_eq_iff p.ne']; /-> ⊢ a = (z + (√(z ^ 2 + 4 * a) - z) / 2) * ((√(z ^ 2 + 4 * a) - z) / 2) -/ linarith
  rw [← setLIntegral_univ g, ← im, lintegral_image_eq_lintegral_abs_deriv_mul (f' := fun r => -(2*(a/r^3+r))) measurableSet_Ioi]
  --> ⊢ … = ∫⁻ (x : ℝ) in Set.Ioi 0, ENNReal.ofReal |(-(2 * (a / x ^ 3 + x)))| * g (a / x ^ 2 - x ^ 2)
  · exact setLIntegral_congr_fun measurableSet_Ioi fun r (h : 0 < r) => by rw [abs_neg, abs_of_pos (by positivity)]
  --> ⊢ ∀ x ∈ Set.Ioi 0, HasDerivWithinAt (fun r => a / r ^ 2 - r ^ 2) (-(2 * (a / x ^ 3 + x))) (Set.Ioi 0) x
  · intro r (h : 0 < r)
    --> r : ℝ;  h : 0 < r
    --> ⊢ HasDerivWithinAt (fun r => a / r ^ 2 - r ^ 2) (-(2 * (a / r ^ 3 + r))) (Set.Ioi 0) r
    exact ((((hasDerivAt_const r a).fun_div (hasDerivAt_pow 2 r) (by positivity)).fun_sub (hasDerivAt_pow 2 r)).congr_deriv (by simp; field_simp; ring)).hasDerivWithinAt
  --> ⊢ Set.InjOn (fun r => a / r ^ 2 - r ^ 2) (Set.Ioi 0)
  · exact StrictAntiOn.injOn fun x (hx : 0 < x) y _ h => by gcongr
open scoped ENNReal in
lemma KS_l (g : Space → ℝ≥0∞) (hg : Measurable g) : ∫⁻ x, ENNReal.ofReal ‖KS x‖ * g (KS x) = ENNReal.ofReal (2*π) * ENNReal.ofReal (1/8) * ∫⁻ x, g x := by
  obtain ⟨E, mE, hE⟩ := unW_e
  --> E : ℂ × ℝ ≃ᵐ Space;  mE : MeasurePreserving (⇑E) volume volume;  hE : ⇑E = unW
  have mu : Measurable unW := hE ▸ E.measurable
  let J (p : ℂ × ℂ) : R4 := !₂[p.1.re, p.1.im, p.2.re, p.2.im]
  have mJ : MeasurePreserving J (volume.prod volume) := by
    have := (PiLp.volume_preserving_toLp (Fin 4)).comp ((volume_measurePreserving_piCongrLeft (fun _ : Fin 4 => ℝ) (finSumFinEquiv (m := 2) (n := 2))).comp
      ((volume_measurePreserving_sumPiEquivProdPi_symm fun _ : Fin 2 ⊕ Fin 2 => ℝ).comp (Complex.volume_preserving_equiv_pi.prod Complex.volume_preserving_equiv_pi)))
    --> this : MeasurePreserving (WithLp.toLp 2 ∘ ⇑(MeasurableEquiv.piCongrLeft (fun x => ℝ) finSumFinEquiv) ∘ ⇑(MeasurableEquiv.sumPiEquivProdPi fun x => ℝ).symm ∘ Prod.map ⇑Complex.measurableEquivPi ⇑Complex.measurableEquivPi) (volume.prod volume) volume
    convert this using 1; ext p i; /-> p : ℂ × ℂ;  i : Fin 4  ⊢ (J p).ofLp i = ((WithLp.toLp 2 ∘ ⇑(MeasurableEquiv.piCongrLeft (fun x => ℝ) finSumFinEquiv) ∘ ⇑(MeasurableEquiv.sumPiEquivProdPi fun x => ℝ).symm ∘ Prod.map ⇑Complex.measurableEquivPi ⇑Complex.measurableEquivPi) p).ofLp i -/ fin_cases i <;> rfl
  have mK : Measurable KS := by unfold KS; /-> ⊢ Measurable fun x => (2 * (x.ofLp 0 * x.ofLp 2 + x.ofLp 1 * x.ofLp 3)) • e3 0 + (2 * (x.ofLp 1 * x.ofLp 2 - x.ofLp 0 * x.ofLp 3)) • e3 1 + (x.ofLp 0 * x.ofLp 0 + x.ofLp 1 * x.ofLp 1 - x.ofLp 2 * x.ofLp 2 - x.ofLp 3 * x.ofLp 3) • e3 2 -/ fun_prop
  have := mJ.measurable
  --> this : Measurable J
  let Φ (w : ℂ) (r : ℝ) := ENNReal.ofReal (‖w‖^2/4/r^2+r^2) * g (unW (w, ‖w‖^2/4/r^2-r^2))
  rw [← mJ.lintegral_comp (by fun_prop), lintegral_prod_symm' _ (by fun_prop), ← mE.lintegral_comp hg, hE, Measure.volume_eq_prod, lintegral_prod _ (by fun_prop), ← lintegral_const_mul' _ _ (by finiteness)]
  --> ⊢ ∫⁻ (y : ℂ) (x : ℂ), ENNReal.ofReal ‖KS (J (x, y))‖ * g (KS (J (x, y))) = ∫⁻ (a : ℂ), … * ∫⁻ (y : ℝ), g (unW (a, y))
  trans ∫⁻ z : ℂ, ∫⁻ w, ENNReal.ofReal (4*‖z‖^2)⁻¹ * Φ w ‖z‖
  --> ⊢ … = ∫⁻ (z : ℂ) (w : ℂ), ENNReal.ofReal (4 * ‖z‖ ^ 2)⁻¹ * Φ w ‖z‖
  · refine lintegral_congr_ae ((Measure.ae_ne volume 0).mono fun z hz => ?_)
    --> z : ℂ;  hz : z ≠ 0  ⊢ (fun y => ∫⁻ (x : ℂ), …) z = (fun z => ∫⁻ (w : ℂ), …) z
    have d : LinearMap.det (Algebra.lmul ℝ ℂ (2*conj z)) = 4*‖z‖^2 := by
      rw [← Algebra.norm_apply, Algebra.norm_complex_apply, ← Complex.sq_norm]; simp; /-> ⊢ (2 * ‖z‖) ^ 2 = 4 * ‖z‖ ^ 2 -/ ring
    have := Measure.map_linearMap_addHaar_eq_smul_addHaar volume (f := Algebra.lmul ℝ ℂ (2*conj z)) (by rw [d]; /-> ⊢ 4 * ‖z‖ ^ 2 ≠ 0 -/ positivity)
    --> this : Measure.map (⇑((Algebra.lmul ℝ ℂ) (2 * (starRingEnd ℂ) z))) volume = ENNReal.ofReal |(LinearMap.det ((Algebra.lmul ℝ ℂ) (2 * (starRingEnd ℂ) z)))⁻¹| • volume
    rw [d, abs_of_pos (by positivity)] at this
    --> this : Measure.map (⇑((Algebra.lmul ℝ ℂ) (2 * (starRingEnd ℂ) z))) volume = ENNReal.ofReal (4 * ‖z‖ ^ 2)⁻¹ • volume
    simp only
    --> ⊢ ∫⁻ (x : ℂ), ENNReal.ofReal ‖KS (J (x, z))‖ * g (KS (J (x, z))) = …
    rw [lintegral_const_mul' _ _ (by finiteness), ← smul_eq_mul, ← lintegral_smul_measure, ← this, lintegral_map (by fun_prop) (LinearMap.continuous_of_finiteDimensional _).measurable]
    --> ⊢ … = ∫⁻ (a : ℂ), Φ (((Algebra.lmul ℝ ℂ) (2 * (starRingEnd ℂ) z)) a) ‖z‖
    congr 1; ext w
    --> w : ℂ
    --> ⊢ ENNReal.ofReal ‖KS (J (w, z))‖ * g (KS (J (w, z))) = Φ (((Algebra.lmul ℝ ℂ) (2 * (starRingEnd ℂ) z)) w) ‖z‖
    have e : ‖2*conj z*w‖^2/4/‖z‖^2 = ‖w‖^2 := by simp; field_simp; /-> ⊢ 2 ^ 2 * ‖w‖ ^ 2 = ‖w‖ ^ 2 * 4 -/ ring
    change _ = Φ (2*conj z*w) _
    --> ⊢ ENNReal.ofReal ‖KS (J (w, z))‖ * g (KS (J (w, z))) = Φ (2 * (starRingEnd ℂ) z * w) ‖z‖
    simp only [Φ, e, KS_n, n4]; simp only [Complex.sq_norm, Complex.normSq_apply]; congr 2
    --> ⊢ ∑ x, (J (w, z)).ofLp x ^ 2 = w.re * w.re + w.im * w.im + (z.re * z.re + z.im * z.im)
    · simp [J, Fin.sum_univ_four]; /-> ⊢ w.re ^ 2 + w.im ^ 2 + z.re ^ 2 + z.im ^ 2 = w.re * w.re + w.im * w.im + (z.re * z.re + z.im * z.im) -/ ring
    --> ⊢ KS (J (w, z)) = unW (2 * (starRingEnd ℂ) z * w, w.re * w.re + w.im * w.im - (z.re * z.re + z.im * z.im))
    · ext i; /-> i : Fin 3  ⊢ (KS (J (w, z))).ofLp i = (unW …).ofLp i -/ fin_cases i <;> simp [KS, J, unW, e3] <;> ring
  --> ⊢ ∫⁻ (z : ℂ) (w : ℂ), ENNReal.ofReal (4 * ‖z‖ ^ 2)⁻¹ * Φ w ‖z‖ = …
  rw [lintegral_lintegral_swap (by unfold Function.uncurry; /-> ⊢ AEMeasurable (fun a => (fun z w => ENNReal.ofReal (4 * ‖z‖ ^ 2)⁻¹ * Φ w ‖z‖) a.1 a.2) (volume.prod volume) -/ fun_prop)]
  --> ⊢ ∫⁻ (y : ℂ) (x : ℂ), ENNReal.ofReal (4 * ‖x‖ ^ 2)⁻¹ * Φ y ‖x‖ = …
  refine lintegral_congr_ae ((Measure.ae_ne volume 0).mono fun w hw => ?_)
  --> w : ℂ;  hw : w ≠ 0  ⊢ (fun y => ∫⁻ (x : ℂ), …) w = (fun a => …) w
  simp only
  --> ⊢ ∫⁻ (x : ℂ), ENNReal.ofReal (4 * ‖x‖ ^ 2)⁻¹ * Φ w ‖x‖ = … * ∫⁻ (y : ℝ), g (unW (w, y))
  rw [← rad (a := ‖w‖^2/4) (by positivity) fun z => g (unW (w, z)), ← Complex.lintegral_comp_polarCoord_symm, polarCoord_target, Measure.volume_eq_prod, ← lintegral_const_mul' _ _ (by finiteness)]
  --> ⊢ ∫⁻ (p : ℝ × ℝ) in Set.Ioi 0 ×ˢ Set.Ioo (-π) π, ENNReal.ofReal p.1 • (ENNReal.ofReal (4 * ‖↑Complex.polarCoord.symm p‖ ^ 2)⁻¹ * Φ w ‖↑Complex.polarCoord.symm p‖) ∂volume.prod volume = ∫⁻ (a : ℝ) in Set.Ioi 0, … * (ENNReal.ofReal (2 * (‖w‖ ^ 2 / 4 / a ^ 3 + a)) * g (unW (w, ‖w‖ ^ 2 / 4 / a ^ 2 - a ^ 2)))
  simp only [Complex.norm_polarCoord_symm, smul_eq_mul]
  --> ⊢ ∫⁻ (p : ℝ × ℝ) in Set.Ioi 0 ×ˢ Set.Ioo (-π) π, ENNReal.ofReal p.1 * (ENNReal.ofReal (4 * |p.1| ^ 2)⁻¹ * Φ w |p.1|) ∂volume.prod volume = …
  rw [setLIntegral_prod _ (by fun_prop)]
  --> ⊢ ∫⁻ (x : ℝ) in Set.Ioi 0, ∫⁻ (y : ℝ) in Set.Ioo (-π) π, ENNReal.ofReal (x, y).1 * (ENNReal.ofReal (4 * |(x, y).1| ^ 2)⁻¹ * Φ w |(x, y).1|) = …
  refine setLIntegral_congr_fun measurableSet_Ioi fun r (h : 0 < r) => ?_
  --> r : ℝ;  h : 0 < r
  --> ⊢ ∫⁻ (y : ℝ) in Set.Ioo (-π) π, ENNReal.ofReal (r, y).1 * (ENNReal.ofReal (4 * |(r, y).1| ^ 2)⁻¹ * Φ w |(r, y).1|) = … * (ENNReal.ofReal (2 * (‖w‖ ^ 2 / 4 / r ^ 3 + r)) * g (unW (w, ‖w‖ ^ 2 / 4 / r ^ 2 - r ^ 2)))
  simp only [setLIntegral_const, volume_Ioo, Φ, abs_of_pos h]
  --> ⊢ ENNReal.ofReal r * (ENNReal.ofReal (4 * r ^ 2)⁻¹ * (ENNReal.ofReal (‖w‖ ^ 2 / 4 / r ^ 2 + r ^ 2) * …)) * ENNReal.ofReal (π - -π) = ENNReal.ofReal (2 * π) * ENNReal.ofReal (1 / 8) * (ENNReal.ofReal (2 * (‖w‖ ^ 2 / 4 / r ^ 3 + r)) * g (unW (w, ‖w‖ ^ 2 / 4 / r ^ 2 - r ^ 2)))
  rw [mul_comm]; simp only [← mul_assoc]; congr 1
  --> ⊢ ENNReal.ofReal (π - -π) * ENNReal.ofReal r * ENNReal.ofReal (4 * r ^ 2)⁻¹ * … = … * …
  rw [show π - -π = 2*π by ring]
  --> ⊢ ENNReal.ofReal (2 * π) * ENNReal.ofReal r * ENNReal.ofReal (4 * r ^ 2)⁻¹ * … = …
  simp (disch := positivity) only [← ENNReal.ofReal_mul]; congr 1; field_simp; /-> ⊢ 8 = 2 * 4 -/ ring
lemma KS_i (g : Space → ℝ) (hg : Measurable g) (h : ∀ x, 0 ≤ g x) : ∫ x, ‖KS x‖ * g (KS x) = π/4 * ∫ x, g x := by
  have mK : Measurable KS := by unfold KS; fun_prop
  rw [integral_eq_lintegral_of_nonneg_ae (.of_forall h) hg.aestronglyMeasurable, integral_eq_lintegral_of_nonneg_ae (.of_forall fun x => mul_nonneg (norm_nonneg _) (h _)) (Measurable.aestronglyMeasurable (by fun_prop))]
  --> ⊢ (∫⁻ (a : R4), ENNReal.ofReal (‖KS a‖ * g (KS a))).toReal = π / 4 * (∫⁻ (a : Space), ENNReal.ofReal (g a) ∂volume).toReal
  simp only [ENNReal.ofReal_mul (norm_nonneg _)]
  --> ⊢ (∫⁻ (a : R4), ENNReal.ofReal ‖KS a‖ * ENNReal.ofReal (g (KS a))).toReal = …
  rw [KS_l (fun x => .ofReal (g x)) (by fun_prop)]; simp [pi_pos.le, -mul_eq_mul_right_iff]; /-> ⊢ 2 * π * 8⁻¹ * (∫⁻ (x : Space), ENNReal.ofReal (g x)).toReal = π / 4 * (∫⁻ (x : Space), ENNReal.ofReal (g x) ∂volume).toReal -/ ring
lemma KS_f (k C) (f : S1) : ∫ x, (‖KS x‖ * kr k (KS x) : ℝ) * (conj (f (KS x + C)) * f (KS x + C)) = (π/4:ℝ) * F1 k C f f := by
  rw [F1_ap, ← integral_add_right_eq_self _ C]
  --> ⊢ … = ↑(π / 4) * ∫ (x : Space), ↑(kr k (x + C - C)) * ((starRingEnd ℂ) (f (x + C)) * f (x + C)) ∂volume
  simp only [add_sub_cancel_right, Complex.conj_mul', ← Complex.ofReal_pow, ← Complex.ofReal_mul, integral_complex_ofReal, mul_assoc]
  --> ⊢ ↑(∫ (x : R4), ‖KS x‖ * (kr k (KS x) * ‖f (KS x + C)‖ ^ 2)) = ↑(π / 4 * ∫ (x : Space), kr k x * ‖f (x + C)‖ ^ 2 ∂volume)
  rw [KS_i (fun x => kr k x * ‖f (x+C)‖^2) (by fun_prop) fun x => mul_nonneg (kr_nn ..) (by positivity)]
lemma cI (f g : T4) : Integrable fun x => conj (f x) * g x := (f.memLp 2).star.integrable_mul (g.memLp 2)
lemma XS (C f) : ∑ j, inner ℂ (L (X (star (U j)) (pb C f))) (L (X (star (U j)) (pb C f))) = 2 * ((π/4:ℝ) * Ov f f) := by
  rw [show Ov f f = F1 1 C f f from rfl, ← KS_f, ← integral_const_mul]; simp only [L_in]
  --> ⊢ ∑ x, ∫ (x_1 : R4), (starRingEnd ℂ) (((X (star (U x))) ((pb C) f)) x_1) * ((X (star (U x))) ((pb C) f)) x_1 = ∫ (a : R4), 2 * (↑(‖KS a‖ * kr 1 (KS a)) * ((starRingEnd ℂ) (f (KS a + C)) * f (KS a + C)))
  rw [← integral_finset_sum _ fun _ _ => cI _ _]; congr 1; ext x
  --> x : R4
  --> ⊢ ∑ i, (starRingEnd ℂ) (((X (star (U i))) ((pb C) f)) x) * ((X (star (U i))) ((pb C) f)) x = 2 * (↑(‖KS x‖ * kr 1 (KS x)) * ((starRingEnd ℂ) (f (KS x + C)) * f (KS x + C)))
  simp only [X_ap, pb_ap, KS_n, n4, kr, Fin.sum_univ_four]; simp [U]; ring_nf; simp only [Complex.I_sq]; ring
lemma DS (C f) : ∑ j, inner ℂ (L (D (star (U j)) (pb C f))) (L (D (star (U j)) (pb C f))) = 4 * ∑ k, 2 * ((π/4:ℝ) * Ov (d3 k f) (d3 k f)) := by
  simp only [← XS C, L_in]
  --> ⊢ ∑ x, ∫ (x_1 : R4), (starRingEnd ℂ) (((D (star (U x))) ((pb C) f)) x_1) * ((D (star (U x))) ((pb C) f)) x_1 = 4 * ∑ x, ∑ x_1, ∫ (x_2 : R4), (starRingEnd ℂ) (((X (star (U x_1))) ((pb C) ((d3 x) f))) x_2) * ((X (star (U x_1))) ((pb C) ((d3 x) f))) x_2
  rw [← sum_product', ← integral_finset_sum _ fun _ _ => cI _ _, ← integral_finset_sum _ fun _ _ => cI _ _, ← integral_const_mul]; congr 1; ext x
  --> x : R4
  --> ⊢ ∑ i, (starRingEnd ℂ) (((D (star (U i))) ((pb C) f)) x) * ((D (star (U i))) ((pb C) f)) x = 4 * ∑ i ∈ univ ×ˢ univ, (starRingEnd ℂ) (((X (star (U i.2))) ((pb C) ((d3 i.1) f))) x) * ((X (star (U i.2))) ((pb C) ((d3 i.1) f))) x
  simp only [sum_product, X_ap, D_ap, pb_d, pb_ap, Fin.sum_univ_four, Fin.sum_univ_three]; simp [U, e4, map_ofNat]; ring_nf; simp only [Complex.I_sq]; ring
lemma NN (j F) : c j (b j F) = (484/25:ℂ) • X (U j) (X (star (U j)) F) - D (U j) (D (star (U j)) F) - (44/5:ℂ) • F + (22/5:ℂ) • (X (U j) (D (star (U j)) F) - X (star (U j)) (D (U j) F)) := by
  simp only [c_ap, b_ap, map_add, map_smul, DX, UU', if_true]; /-> ⊢ (22 / 5) • ((22 / 5) • (X (U j)) ((X (star (U j))) F) - ((X (star (U j))) ((D (U j)) F) + 2 • F)) + ((22 / 5) • (X (U j)) ((D (star (U j))) F) - (D (U j)) ((D (star (U j))) F)) = … -/ module
lemma sU (j) : star (U j) = U (![1,0,3,2] j) := by ext k; /-> k : Fin 4  ⊢ star (U j) k = U (![1, 0, 3, 2] j) k -/ fin_cases j <;> fin_cases k <;> simp [U]
lemma count (C : Space) : ∃ l : S1 →ₗ[ℂ] ((Σ n : Fin 6, Fin (n+1) × Fin (n+1)) → ℂ), ∀ f, l f = 0 → 15.4 * (F1 0 C f f).re ≤ (Ov (Aop f) f).re := by
  refine ⟨LinearMap.pi fun i => ((innerSL ℂ (L (e (.replicate i.2.1 0 + .replicate i.2.2 1 + .replicate (i.1-i.2.1) 2 + .replicate (i.1-i.2.2) 3)))) ∘L L ∘L pb C).toLinearMap, fun f hf => ?_⟩
  --> f : S1
  --> hf : (LinearMap.pi fun i => ↑((innerSL ℂ) (L (e (Multiset.replicate (↑i.snd.1) 0 + Multiset.replicate (↑i.snd.2) 1 + Multiset.replicate (↑i.fst - ↑i.snd.1) 2 + Multiset.replicate (↑i.fst - ↑i.snd.2) 3))) ∘SL L ∘SL pb C)) f = 0
  have Q : c 0 (b 0 (pb C f)) + c 2 (b 2 (pb C f)) = c 1 (b 1 (pb C f)) + c 3 (b 3 (pb C f)) := by
    simp only [NN, sU, Matrix.cons_val, DD (U 1), DD (U 3) (U 2)]
    generalize D (U 0) (D _ _) = A; generalize D (U 2) (D _ _) = B
    --> A B : T4  ⊢ (long)
    ext x; simp [X_ap, D_ap, pb_d, Fin.sum_univ_four, U, e4]; /-> x : R4  ⊢ (long) -/ ring
  have s := spec (pb C f) fun m hm => by
    --> m : Multiset (Fin 4);  hm : ∑ j, Multiset.count j m < 12  ⊢ inner ℂ (L (e m)) (L ((pb C) f)) = 0
    by_contra z
    --> z : ¬inner ℂ (L (e m)) (L ((pb C) f)) = 0  ⊢ False
    have := congrArg (fun g => inner ℂ (L (e m)) (L g)) Q
    --> this : inner ℂ (L (e m)) (L ((c 0) ((b 0) ((pb C) f)) + (c 2) ((b 2) ((pb C) f)))) = inner ℂ (L (e m)) (L ((c 1) ((b 1) ((pb C) f)) + (c 3) ((b 3) ((pb C) f))))
    simp only [map_add, inner_add_right, eig', ← add_mul, ← mul_add] at this
    --> this : 88 / 5 * (↑(Multiset.count 0 m) + ↑(Multiset.count 2 m)) * inner ℂ (L (e m)) (L ((pb C) f)) = 88 / 5 * (↑(Multiset.count 1 m) + ↑(Multiset.count 3 m)) * inner ℂ (L (e m)) (L ((pb C) f))
    have q : m.count 0 + m.count 2 = m.count 1 + m.count 3 := by have := mul_left_cancel₀ (by norm_num) (mul_right_cancel₀ z this); /-> this : ↑(Multiset.count 0 m) + ↑(Multiset.count 2 m) = ↑(Multiset.count 1 m) + ↑(Multiset.count 3 m) -/ exact_mod_cast this
    rw [Fin.sum_univ_four] at hm
    --> hm : Multiset.count 0 m + Multiset.count 1 m + Multiset.count 2 m + Multiset.count 3 m < 12
    refine z (Eq.trans ?_ (congrFun hf ⟨⟨m.count 0 + m.count 2, by omega⟩, ⟨m.count 0, by simp⟩, ⟨m.count 1, by simp; /-> ⊢ Multiset.count 1 m ≤ Multiset.count 0 m + Multiset.count 2 m -/ omega⟩⟩))
    --> ⊢ inner ℂ (L (e m)) (L ((pb C) f)) = (LinearMap.pi fun i => ↑((innerSL ℂ) (L (e (Multiset.replicate (↑i.snd.1) 0 + Multiset.replicate (↑i.snd.2) 1 + Multiset.replicate (↑i.fst - ↑i.snd.1) 2 + Multiset.replicate (↑i.fst - ↑i.snd.2) 3))) ∘SL L ∘SL pb C)) f ⟨⟨Multiset.count 0 m + Multiset.count 2 m, ⋯⟩, (⟨Multiset.count 0 m, ⋯⟩, ⟨Multiset.count 1 m, ⋯⟩)⟩
    change _ = inner ℂ (L (e _)) (L (pb C f)); congr 3
    ext j; fin_cases j <;> simp [Multiset.count_replicate]; /-> ⊢ Multiset.count 3 m = Multiset.count 0 m + Multiset.count 2 m - Multiset.count 1 m -/ omega
  --> s : 88 / 5 * 12 * (inner ℂ (L ((pb C) f)) (L ((pb C) f))).re ≤ (inner ℂ (L ((pb C) f)) (L (∑ j, (c j) ((b j) ((pb C) f))))).re
  have n : inner ℂ (L (pb C f)) (L (pb C f)) = (π/4:ℝ) * F1 0 C f f := by
    rw [← KS_f, L_in]; refine integral_congr_ae ((Measure.ae_ne volume 0).mono fun x h => ?_)
    --> x : R4;  h : x ≠ 0
    --> ⊢ (fun x => (starRingEnd ℂ) (((pb C) f) x) * ((pb C) f) x) x = (fun x => ↑(‖KS x‖ * kr 0 (KS x)) * ((starRingEnd ℂ) (f (KS x + C)) * f (KS x + C))) x
    simp [kr, KS_n, h, pb_ap]
  have t (F) : ∑ j, c j (b j F) = (484/25:ℂ) • ∑ j, X (U j) (X (star (U j)) F) - ∑ j, D (U j) (D (star (U j)) F) - (176/5:ℂ) • F := by
    simp only [Fin.sum_univ_four, NN, sU, Matrix.cons_val]; module
  have x := XS C f; have d := DS C f
  --> x : ∑ j, inner ℂ (L ((X (star (U j))) ((pb C) f))) (L ((X (star (U j))) ((pb C) f))) = 2 * (↑(π / 4) * (Ov f) f)
  --> d : ∑ j, inner ℂ (L ((D (star (U j))) ((pb C) f))) (L ((D (star (U j))) ((pb C) f))) = 4 * ∑ k, 2 * (↑(π / 4) * (Ov ((d3 k) f)) ((d3 k) f))
  simp only [Xa, Da, star_star, sum_neg_distrib, neg_eq_iff_eq_neg, ← mul_sum] at x d
  --> x : ∑ x, inner ℂ (L ((pb C) f)) (L ((X (U x)) ((X (star (U x))) ((pb C) f)))) = 2 * (↑(π / 4) * (Ov f) f)
  --> d : ∑ x, inner ℂ (L ((pb C) f)) (L ((D (U x)) ((D (star (U x))) ((pb C) f)))) = -(4 * (2 * (↑(π / 4) * ∑ i, (Ov ((d3 i) f)) ((d3 i) f))))
  simp only [t, map_sub, map_smul, map_sum, inner_sub_right, inner_smul_right, inner_sum, x, d, n] at s
  --> s : 88 / 5 * 12 * (↑(π / 4) * ((F1 0 C) f) f).re ≤ (484 / 25 * (2 * (↑(π / 4) * (Ov f) f)) - -(4 * (2 * (↑(π / 4) * ∑ i, (Ov ((d3 i) f)) ((d3 i) f)))) - 176 / 5 * (↑(π / 4) * ((F1 0 C) f) f)).re
  rw [Aop_ov]; simp at s ⊢; /-> s : 88 / 5 * 12 * (π / 4 * (((F1 0 C) f) f).re) ≤ 484 / 25 * (2 * (π / 4 * ((Ov f) f).re)) + 4 * (2 * (π / 4 * ∑ i, ((Ov ((d3 i) f)) ((d3 i) f)).re)) - 176 / 5 * (π / 4 * (((F1 0 C) f) f).re)  ⊢ 15.4 * (((F1 0 C) f) f).re ≤ 2.42 * ((Ov f) f).re + 2⁻¹ * ∑ i, ((Ov ((d3 i) f)) ((d3 i) f)).re -/ nlinarith [pi_pos]
end Hy
end

section
section
variable {X : Type} [MeasureSpace X] [SigmaFinite (volume : Measure X)] {E : Type} [NormedAddCommGroup E]
lemma cons_e (X : Type) [MeasureSpace X] [SigmaFinite (volume : Measure X)] (n : ℕ) : ∃ e : (X × (Fin n → X)) ≃ᵐ (Fin (n+1) → X), MeasurePreserving e (volume.prod volume) ∧ ∀ p, e p = Fin.cons p.1 p.2 :=
  ⟨_, (volume_preserving_piFinSuccAbove (fun _ => X) 0).symm, fun p => by simp [Fin.consEquiv]⟩
lemma int_cons [NormedSpace ℝ E] {n} (f : (Fin (n+1) → X) → E) : ∫ x, f x = ∫ p : X × (Fin n → X), f (Fin.cons p.1 p.2) ∂(volume.prod volume) := by
  obtain ⟨e, a, b⟩ := cons_e X n; /-> e : X × (Fin n → X) ≃ᵐ (Fin (n + 1) → X);  a : MeasurePreserving (⇑e) (volume.prod volume) volume;  b : ∀ (p : X × (Fin n → X)), e p = Fin.cons p.1 p.2 -/ simp only [← a.integral_comp', b]
lemma itg_cons {n} (f : (Fin (n+1) → X) → E) : Integrable f ↔ Integrable (fun p : X × (Fin n → X) => f (Fin.cons p.1 p.2)) (volume.prod volume) := by
  obtain ⟨e, a, b⟩ := cons_e X n; simp only [← a.integrable_comp_emb e.measurableEmbedding, Function.comp_def, b]
@[fun_prop] lemma m_cons {n} {Y} [MeasurableSpace Y] {f : Y → X} {g : Y → Fin n → X} (a : Measurable f) (b : Measurable g) : Measurable fun y => (Fin.cons (f y) (g y) : Fin (n+1) → X) := by
  obtain ⟨e, _, h⟩ := cons_e X n; /-> e : X × (Fin n → X) ≃ᵐ (Fin (n + 1) → X);  left✝ : MeasurePreserving (⇑e) (volume.prod volume) volume;  h : ∀ (p : X × (Fin n → X)), e p = Fin.cons p.1 p.2 -/ simpa only [Function.comp_def, h] using e.measurable.comp (a.prodMk b)
lemma Bd.intl {Y} [MeasurableSpace Y] {w : X → ℝ} {v : Y → ℝ} {f : X × Y → ℂ} (h : Bd (fun p => w p.1 * v p.2) f) (k : Integrable w) (z : ∀ x, 0 ≤ w x) : Bd v fun y => ∫ x, f (x, y) := by
  obtain ⟨a, C, c, h⟩ := h
  --> a : Measurable f;  C : ℝ;  c : 0 ≤ C;  h : ∀ (x : X × Y), ‖f x‖ ≤ C * (fun p => w p.1 * v p.2) x
  refine ⟨a.stronglyMeasurable.integral_prod_left'.measurable, C * ∫ x, w x, mul_nonneg c (integral_nonneg z), fun y => ?_⟩
  --> y : Y  ⊢ ‖(fun y => ∫ (x : X), f (x, y)) y‖ ≤ (C * ∫ (x : X), w x) * v y
  refine (norm_integral_le_of_norm_le ((k.mul_const (v y)).const_mul C) (.of_forall fun x => h _)).trans ?_
  --> ⊢ ∫ (x : X), C * (w x * v y) ≤ (C * ∫ (x : X), w x) * v y
  rw [integral_const_mul, integral_mul_const, mul_assoc]
end
instance : MeasureSpace Bool := ⟨.count⟩
instance : IsFiniteMeasure (volume : Measure Bool) := inferInstanceAs (IsFiniteMeasure Measure.count)
abbrev XX := Bool × Space
instance : SigmaFinite (volume : Measure XX) := inferInstanceAs (SigmaFinite (Measure.prod _ _))
instance (n : ℕ) : SigmaFinite (volume : Measure (Fin n → XX)) := inferInstanceAs (SigmaFinite (Measure.pi _))
def wx (x : XX) := wt x.2
lemma wx_i : Integrable wx := wt_i.comp_snd volume
def wn {n} (v : Fin n → XX) := ∏ i, wx (v i)
lemma wn_b {n} (v : Fin n → XX) : 0 ≤ wn v ∧ wn v ≤ 1 := ⟨prod_nonneg fun _ _ => (wt_b _).1, prod_le_one (fun _ _ => (wt_b _).1) fun _ _ => (wt_b _).2⟩
lemma wn_i {n} : Integrable (wn (n := n)) := Integrable.fintype_prod fun _ => wx_i
abbrev Raw := List XX → ℂ
def sl (F : Raw) (x : XX) : Raw := fun l => F (x::l)
def Gd (F : Raw) := ∀ n, Bd wn fun v : Fin n → XX => F (.ofFn v)
def An (F : Raw) := ∀ l x y k, F (l ++ x::y::k) = -F (l ++ y::x::k)
def an (f : XX → ℂ) (F : Raw) : Raw := fun l => ∫ x, conj (f x) * F (x::l)
def cr (f : XX → ℂ) (F : Raw) : Raw | [] => 0 | x::l => f x * F l - cr f (sl F x) l
def In (n : ℕ) (F G : Raw) := ∫ v : Fin n → XX, conj (F (.ofFn v)) * G (.ofFn v)
section
variable {F G : Raw} {f g : XX → ℂ}
lemma Gd.p (h : Gd F) (n) : Bd (fun p : XX × (Fin n → XX) => wx p.1 * wn p.2) fun p => F (p.1 :: .ofFn p.2) := by
  simpa [wn, Fin.prod_univ_succ] using (h (n+1)).comp (m_cons measurable_fst measurable_snd)
lemma Gd.s (h : Gd F) (x) : Gd (sl F x) := fun n => ((h.p n).comp (measurable_prodMk_left (x := x))).mono (wx x) (wt_b _).1 fun _ => le_rfl
lemma An.s (h : An F) (x) : An (sl F x) := fun l => h (x::l)
lemma wx_b (x) : 0 ≤ wx x ∧ wx x ≤ 1 := wt_b _
lemma Gd.i (h : Gd F) (hf : Bd wx f) (l) : Integrable fun x => conj (f x) * F (x::l) := by
  have := (h.p _).comp (measurable_prodMk_right (y := l.get))
  --> this : Bd (fun y => wx (y, l.get).1 * wn (y, l.get).2) fun y => F ((y, l.get).1 :: List.ofFn (y, l.get).2)
  simp only [List.ofFn_get] at this
  --> this : Bd (fun y => wx y * wn l.get) fun y => F (y :: l)
  exact (hf.cm (this.mono _ (wn_b l.get).1 fun _ => (mul_comm _ _).le) wx_b).int wx_i
lemma Gd.p2 (h : Gd F) (hf : Bd wx f) (n) : Bd (fun p : XX × (Fin n → XX) => wx p.1 * wn p.2) fun p => conj (f p.1) * F (p.1 :: .ofFn p.2) :=
  ((hf.cj.comp measurable_fst).mul (h.p n)).mono 1 zero_le_one fun p => mul_le_mul_of_nonneg_right (wx_b _).2 (mul_nonneg (wx_b _).1 (wn_b _).1)
lemma Gd.a (h : Gd F) (hf : Bd wx f) : Gd (an f F) := fun n => (h.p2 hf n).intl wx_i fun x => (wx_b x).1
lemma An.a (h : An F) : An (an f F) := fun l x y k => by
  --> ⊢ an f F (l ++ x :: y :: k) = -an f F (l ++ y :: x :: k)
  simp only [an, ← integral_neg]; congr 1; ext z; rw [← mul_neg]; congr 1; /-> z : XX  ⊢ F (z :: (l ++ x :: y :: k)) = -F (z :: (l ++ y :: x :: k)) -/ exact h (z::l) x y k
lemma cr_bd (hf : Bd wx f) (n) : ∀ (Y : Type) [MeasurableSpace Y] (w : Y → ℝ) (F : Y → Raw), (∀ n, Bd (fun p : Y × (Fin n → XX) => w p.1 * wn p.2) fun p => F p.1 (.ofFn p.2)) →
    Bd (fun p : Y × (Fin n → XX) => w p.1 * wn p.2) fun p => cr f (F p.1) (.ofFn p.2) := by
  induction n with
  | zero => intros; /-> Y✝ : Type;  w✝ : Y✝ → ℝ;  F✝ : Y✝ → Raw;  a✝ : ∀ (n : ℕ), Bd (fun p => w✝ p.1 * wn p.2) fun p => F✝ p.1 (List.ofFn p.2)  ⊢ Bd (fun p => w✝ p.1 * wn p.2) fun p => cr f (F✝ p.1) (List.ofFn p.2) -/ simpa [cr] using Bd.zero
  | succ n ih =>
    --> ih : ∀ (Y : Type) [inst : MeasurableSpace Y] (w : Y → ℝ) (F : Y → Raw), (∀ (n : ℕ), Bd (fun p => w p.1 * wn p.2) fun p => F p.1 (List.ofFn p.2)) → Bd (fun p => w p.1 * wn p.2) fun p => cr f (F p.1) (List.ofFn p.2)
    intro Y _ w F h
    --> Y : Type;  w : Y → ℝ;  F : Y → Raw
    --> h : ∀ (n : ℕ), Bd (fun p => w p.1 * wn p.2) fun p => F p.1 (List.ofFn p.2)
    simp only [List.ofFn_succ, cr]
    --> ⊢ Bd (fun p => w p.1 * wn p.2) fun p => f (p.2 0) * F p.1 (List.ofFn fun i => p.2 i.succ) - cr f (sl (F p.1) (p.2 0)) (List.ofFn fun i => p.2 i.succ)
    refine Bd.sub (((hf.comp (e := fun p : Y × (Fin (n+1) → XX) => p.2 0) (by fun_prop)).mul ((h n).comp (e := fun p : Y × (Fin (n+1) → XX) => (p.1, fun i => p.2 i.succ)) (by fun_prop))).eq ?_)
      (((ih (Y × XX) (fun p => w p.1 * wx p.2) (fun p => sl (F p.1) p.2) fun m => ?_).comp (e := fun p : Y × (Fin (n+1) → XX) => ((p.1, p.2 0), fun i => p.2 i.succ)) (by fun_prop)).eq ?_)
    --> ⊢ ∀ (x : Y × (Fin (n + 1) → XX)), wx (x.2 0) * (w (x.1, fun i => x.2 i.succ).1 * wn (x.1, fun i => x.2 i.succ).2) = w x.1 * wn x.2
    · intro; simp only [wn, Fin.prod_univ_succ]; /-> x✝ : Y × (Fin (n + 1) → XX)  ⊢ wx (x✝.2 0) * (w x✝.1 * ∏ x, wx (x✝.2 x.succ)) = w x✝.1 * (wx (x✝.2 0) * ∏ x, wx (x✝.2 x.succ)) -/ ring
    --> m : ℕ  ⊢ Bd (fun p => w p.1.1 * wx p.1.2 * wn p.2) fun p => sl (F p.1.1) p.1.2 (List.ofFn p.2)
    · simpa [wn, Fin.prod_univ_succ, sl, mul_assoc] using (h (m+1)).comp (e := fun p : (Y × XX) × (Fin m → XX) => (p.1.1, Fin.cons p.1.2 p.2)) (by fun_prop)
    --> ⊢ ∀ (x : Y × (Fin (n + 1) → XX)), w ((x.1, x.2 0), fun i => x.2 i.succ).1.1 * wx ((x.1, x.2 0), fun i => x.2 i.succ).1.2 * wn ((x.1, x.2 0), fun i => x.2 i.succ).2 = w x.1 * wn x.2
    · intro; simp only [wn, Fin.prod_univ_succ]; /-> x✝ : Y × (Fin (n + 1) → XX)  ⊢ w x✝.1 * wx (x✝.2 0) * ∏ x, wx (x✝.2 x.succ) = w x✝.1 * (wx (x✝.2 0) * ∏ x, wx (x✝.2 x.succ)) -/ ring
lemma Gd.c (h : Gd F) (hf : Bd wx f) : Gd (cr f F) := fun n => by
  --> ⊢ Bd wn fun v => cr f F (List.ofFn v)
  simpa using (cr_bd hf n Unit (fun _ => 1) (fun _ => F) fun n => by simpa using (h n).comp measurable_snd).comp (measurable_prodMk_left (x := ()))
lemma cr_add (l) : ∀ F G, cr f (F+G) l = cr f F l + cr f G l := by
  induction l with
  --> ⊢ ∀ (F G : Raw), cr f (F + G) [] = cr f F [] + cr f G []
  | nil => simp [cr]
  --> x : XX;  h : ∀ (F G : Raw), cr f (F + G) l = cr f F l + cr f G l
  --> ⊢ ∀ (F G : Raw), cr f (F + G) (x :: l) = cr f F (x :: l) + cr f G (x :: l)
  | cons x l h => intro F G; simp only [cr, show sl (F+G) x = sl F x + sl G x from rfl, h, Pi.add_apply]; /-> F G : Raw  ⊢ f x * (F l + G l) - (cr f (sl F x) l + cr f (sl G x) l) = f x * F l - cr f (sl F x) l + (f x * G l - cr f (sl G x) l) -/ ring
lemma cr_smul (c : ℂ) (l) : ∀ F, cr f (c • F) l = c * cr f F l := by
  induction l with
  --> ⊢ ∀ (F : Raw), cr f (c • F) [] = c * cr f F []
  | nil => simp [cr]
  --> x : XX;  h : ∀ (F : Raw), cr f (c • F) l = c * cr f F l
  --> ⊢ ∀ (F : Raw), cr f (c • F) (x :: l) = c * cr f F (x :: l)
  | cons x l h => intro F; simp only [cr, show sl (c • F) x = c • sl F x from rfl, h, Pi.smul_apply, smul_eq_mul]; /-> F : Raw  ⊢ f x * (c * F l) - c * cr f (sl F x) l = c * (f x * F l - cr f (sl F x) l) -/ ring
lemma An.c (h : An F) : An (cr f F) := fun l x y k => by
  --> ⊢ cr f F (l ++ x :: y :: k) = -cr f F (l ++ y :: x :: k)
  induction l generalizing F with
  | nil =>
    --> ⊢ cr f F ([] ++ x :: y :: k) = -cr f F ([] ++ y :: x :: k)
    have : sl (sl F x) y = (-1:ℂ) • sl (sl F y) x := by ext k; /-> ⊢ sl (sl F x) y k = (-1 • sl (sl F y) x) k -/ simpa [sl] using h [] x y k
    simp only [List.nil_append, cr, this, cr_smul, sl]; /-> ⊢ f x * F (y :: k) - (f y * F (x :: k) - -1 * cr f (sl (sl F y) x) k) = -(f y * F (x :: k) - (f x * F (y :: k) - cr f (sl (sl F y) x) k)) -/ ring
  --> z : XX;  ih : ∀ {F : Raw}, An F → cr f F (l ++ x :: y :: k) = -cr f F (l ++ y :: x :: k)
  --> ⊢ cr f F (z :: l ++ x :: y :: k) = -cr f F (z :: l ++ y :: x :: k)
  | cons z l ih => simp only [List.cons_append, cr]; rw [ih (h.s z), h l]; /-> ⊢ f z * -F (l ++ y :: x :: k) - -cr f (sl F z) (l ++ y :: x :: k) = -(f z * F (l ++ y :: x :: k) - cr f (sl F z) (l ++ y :: x :: k)) -/ ring
lemma an_sl (h : An F) (x) : an f (sl F x) = (-1:ℂ) • sl (an f F) x := by
  ext l; have e (y) : F (x::y::l) = -F (y::x::l) := h [] x y l
  --> l : List XX  ⊢ an f (sl F x) l = (-1 • sl (an f F) x) l
  simp [an, sl, e, integral_neg]
lemma cr_int (m : XX → ℂ) (l) : ∀ F : XX → Raw, (∀ l, Integrable fun x => m x * F x l) → Integrable (fun x => m x * cr f (F x) l) ∧ ∫ x, m x * cr f (F x) l = cr f (fun l => ∫ x, m x * F x l) l := by
  induction l with
  --> ⊢ ∀ (F : XX → Raw), … → Integrable (fun x => m x * cr f (F x) []) volume ∧ ∫ (x : XX), m x * cr f (F x) [] = cr f (fun l => ∫ (x : XX), m x * F x l) []
  | nil => simp [cr]
  | cons y l ih =>
    --> y : XX
    --> ih : ∀ (F : XX → Raw), (∀ (l : List XX), Integrable (fun x => m x * F x l) volume) → Integrable (fun x => m x * cr f (F x) l) volume ∧ ∫ (x : XX), m x * cr f (F x) l = cr f (fun l => ∫ (x : XX), m x * F x l) l
    --> ⊢ ∀ (F : XX → Raw), … → Integrable (fun x => m x * cr f (F x) (y :: l)) volume ∧ ∫ (x : XX), m x * cr f (F x) (y :: l) = cr f (fun l => ∫ (x : XX), m x * F x l) (y :: l)
    intro F h; obtain ⟨a, b⟩ := ih (fun x => sl (F x) y) fun l => h _
    --> F : XX → Raw;  h : ∀ (l : List XX), Integrable (fun x => m x * F x l) volume
    --> a : Integrable (fun x => m x * cr f (sl (F x) y) l) volume
    --> b : ∫ (x : XX), m x * cr f (sl (F x) y) l = cr f (fun l => ∫ (x : XX), m x * sl (F x) y l) l
    simp only [cr, mul_sub, mul_left_comm _ (f y)]
    --> ⊢ Integrable (fun x => f y * (m x * F x l) - m x * cr f (sl (F x) y) l) volume ∧ ∫ (x : XX), f y * (m x * F x l) - m x * cr f (sl (F x) y) l = (f y * ∫ (x : XX), m x * F x l) - cr f (sl (fun l => ∫ (x : XX), m x * F x l) y) l
    refine ⟨((h l).const_mul _).sub a, ?_⟩
    --> ⊢ ∫ (x : XX), f y * (m x * F x l) - m x * cr f (sl (F x) y) l = (f y * ∫ (x : XX), m x * F x l) - cr f (sl (fun l => ∫ (x : XX), m x * F x l) y) l
    rw [integral_sub ((h l).const_mul _) a, b, integral_const_mul]; /-> ⊢ f y * ∫ (a : XX), m a * F a l ∂volume - cr f (fun l => ∫ (x : XX), m x * sl (F x) y l) l = … -/ rfl
lemma car0 (h : Gd F) (hf : Bd wx f) (hg : Bd wx g) (l) : an g (cr f F) l = (∫ x, conj (g x) * f x) * F l - cr f (an g F) l := by
  obtain ⟨a, b⟩ := cr_int (f := f) (fun x => conj (g x)) l (sl F) (h.i hg)
  --> a : Integrable (fun x => (starRingEnd ℂ) (g x) * cr f (sl F x) l) volume
  --> b : ∫ (x : XX), (starRingEnd ℂ) (g x) * cr f (sl F x) l = cr f (fun l => ∫ (x : XX), (starRingEnd ℂ) (g x) * sl F x l) l
  simp only [an, cr, mul_sub, ← mul_assoc]
  --> ⊢ ∫ (x : XX), (starRingEnd ℂ) (g x) * f x * F l - (starRingEnd ℂ) (g x) * cr f (sl F x) l = …
  rw [integral_sub (((hg.cm hf wx_b).int wx_i).mul_const _) a, b, integral_mul_const]; /-> ⊢ (∫ (a : XX), (starRingEnd ℂ) (g a) * f a ∂volume) * F l - cr f (fun l => ∫ (x : XX), (starRingEnd ℂ) (g x) * sl F x l) l = … -/ rfl
lemma Gd.I (h : Gd F) (k : Gd G) (n) : Integrable fun v : Fin n → XX => conj (F (.ofFn v)) * G (.ofFn v) := ((h n).cm (k n) wn_b).int wn_i
lemma In_s (h : Gd F) (k : Gd G) (n) : Integrable (fun x => In n (sl F x) (sl G x)) ∧ In (n+1) F G = ∫ x, In n (sl F x) (sl G x) := by
  have := (itg_cons _).1 (h.I k (n+1))
  --> this : Integrable (fun p => (starRingEnd ℂ) (F (List.ofFn (Fin.cons p.1 p.2))) * G (List.ofFn (Fin.cons p.1 p.2))) (volume.prod volume)
  rw [In, int_cons, integral_prod _ this]
  --> ⊢ … ∧ ∫ (x : XX) (y : Fin n → XX), (starRingEnd ℂ) (F (List.ofFn (Fin.cons (x, y).1 (x, y).2))) * G (List.ofFn (Fin.cons (x, y).1 (x, y).2)) = ∫ (x : XX), In n (sl F x) (sl G x)
  simpa [In, sl] using this.integral_prod_left
lemma In_a (h : Gd F) (k : Gd G) (hf : Bd wx f) (n) : Integrable (fun x => conj (f x) * In n F (sl G x)) ∧ ∫ x, conj (f x) * In n F (sl G x) = In n F (an f G) := by
  have W : Integrable (fun p : XX × (Fin n → XX) => wx p.1 * wn p.2) (volume.prod volume) := wx_i.mul_prod wn_i
  have := ((((h n).cj.comp (measurable_snd (α := XX))).mul (k.p2 hf n)).mono (v := fun p : XX × (Fin n → XX) => wx p.1 * wn p.2) 1 zero_le_one fun p => by exact mul_le_mul_of_nonneg_right (wn_b p.2).2 (mul_nonneg (wx_b p.1).1 (wn_b p.2).1)).int W
  --> this : Integrable (fun x => (starRingEnd ℂ) (F (List.ofFn x.2)) * ((starRingEnd ℂ) (f x.1) * G (x.1 :: List.ofFn x.2))) (volume.prod volume)
  simp only [In, an, sl, ← integral_const_mul, mul_left_comm (conj (f _))]
  --> ⊢ Integrable (fun x => ∫ (a : Fin n → XX), (starRingEnd ℂ) (F (List.ofFn a)) * ((starRingEnd ℂ) (f x) * G (x :: List.ofFn a))) volume ∧ ∫ (x : XX) (a : Fin n → XX), (starRingEnd ℂ) (F (List.ofFn a)) * ((starRingEnd ℂ) (f x) * G (x :: List.ofFn a)) = ∫ (v : Fin n → XX) (a : XX), (starRingEnd ℂ) (F (List.ofFn v)) * ((starRingEnd ℂ) (f a) * G (a :: List.ofFn v))
  exact ⟨this.integral_prod_left, integral_integral_swap this⟩
lemma adj0 (hf : Bd wx f) (n : ℕ) (h : Gd F) (k : Gd G) (a : An G) : In (n+1) (cr f F) G = (n+1) * In n F (an f G) := by
  have st (n) {F G} (h : Gd F) (k : Gd G) (x) : In n (sl (cr f F) x) (sl G x) = conj (f x) * In n F (sl G x) - In n (cr f (sl F x)) (sl G x) := by
    simp only [In]; rw [← integral_const_mul, ← integral_sub ((h.I (k.s x) n).const_mul _) (((h.s x).c hf).I (k.s x) n)]
    --> ⊢ ∫ (v : Fin n → XX), (starRingEnd ℂ) (sl (cr f F) x (List.ofFn v)) * sl G x (List.ofFn v) = ∫ (a : Fin n → XX), (starRingEnd ℂ) (f x) * ((starRingEnd ℂ) (F (List.ofFn a)) * sl G x (List.ofFn a)) - (starRingEnd ℂ) (cr f (sl F x) (List.ofFn a)) * sl G x (List.ofFn a)
    congr 1; ext; simp [sl, cr]; /-> x✝ : Fin n → XX  ⊢ ((starRingEnd ℂ) (f x) * (starRingEnd ℂ) (F (List.ofFn x✝)) - (starRingEnd ℂ) (cr f (sl F x) (List.ofFn x✝))) * G (x :: List.ofFn x✝) = (starRingEnd ℂ) (f x) * ((starRingEnd ℂ) (F (List.ofFn x✝)) * G (x :: List.ofFn x✝)) - (starRingEnd ℂ) (cr f (sl F x) (List.ofFn x✝)) * G (x :: List.ofFn x✝) -/ ring
  induction n generalizing F G with
  --> ⊢ In (0 + 1) (cr f F) G = (↑0 + 1) * In 0 F (an f G)
  | zero => rw [(In_s (h.c hf) k _).2, ← (In_a h k hf _).2]; simp only [st _ h k]; /-> ⊢ ∫ (x : XX), (starRingEnd ℂ) (f x) * In 0 F (sl G x) - In 0 (cr f (sl F x)) (sl G x) = (↑0 + 1) * ∫ (x : XX), (starRingEnd ℂ) (f x) * In 0 F (sl G x) -/ simp [In, cr]
  | succ n ih =>
    --> ih : ∀ {F G : Raw}, Gd F → Gd G → An G → In (n + 1) (cr f F) G = (↑n + 1) * In n F (an f G)
    --> ⊢ In (n + 1 + 1) (cr f F) G = (↑(n + 1) + 1) * In (n + 1) F (an f G)
    have e (F G) : In n F ((-1:ℂ) • G) = -In n F G := by simp [In, integral_neg]
    rw [(In_s (h.c hf) k _).2]; simp only [st _ h k, ih (h.s _) (k.s _) (a.s _), an_sl a, e, mul_neg, sub_neg_eq_add]
    --> ⊢ ∫ (x : XX), (starRingEnd ℂ) (f x) * In (n + 1) F (sl G x) + (↑n + 1) * In n (sl F x) (sl (an f G) x) = …
    rw [integral_add (In_a h k hf _).1 ((In_s h (k.a hf) _).1.const_mul _), integral_const_mul, (In_a h k hf _).2, ← (In_s h (k.a hf) _).2]; push_cast; /-> ⊢ In (n + 1) F (an f G) + (↑n + 1) * In (n + 1) F (an f G) = (↑n + 1 + 1) * In (n + 1) F (an f G) -/ ring
end
def FS : Submodule ℂ Raw where
  carrier := {F | Gd F ∧ An F}
  add_mem' a b := ⟨fun n => (a.1 n).add (b.1 n), fun l x y k => by simp only [Pi.add_apply]; rw [a.2, b.2]; /-> ⊢ -a✝ (l ++ y :: x :: k) + -b✝ (l ++ y :: x :: k) = -(a✝ (l ++ y :: x :: k) + b✝ (l ++ y :: x :: k)) -/ ring⟩
  zero_mem' := ⟨fun _ => Bd.zero, fun _ => by simp⟩
  smul_mem' c _ a := ⟨fun n => (a.1 n).cmul c, fun l x y k => by simp only [Pi.smul_apply]; rw [a.2]; /-> ⊢ c • -x✝ (l ++ y :: x :: k) = -(c • x✝ (l ++ y :: x :: k)) -/ simp⟩
def Fk : Type := FS
instance : AddCommGroup Fk := inferInstanceAs (AddCommGroup FS)
instance : Module ℝ Fk := inferInstanceAs (Module ℝ FS)
def so (f : S1) (s : Bool) (x : XX) : ℂ := if x.1 = s then f x.2 else 0
lemma so_b (f s) : Bd wx (so f s) := by
  obtain ⟨a, C, c, h⟩ := bdS f
  --> a : Measurable ⇑f;  C : ℝ;  c : 0 ≤ C;  h : ∀ (x : Space), ‖f x‖ ≤ C * wt x
  refine ⟨Measurable.ite (measurable_fst (measurableSet_singleton s)) (a.comp measurable_snd) measurable_const, C, c, fun x => le_trans ?_ (h x.2)⟩
  --> x : XX  ⊢ ‖so f s x‖ ≤ ‖f x.2‖
  unfold so; /-> ⊢ ‖if x.1 = s then f x.2 else 0‖ ≤ ‖f x.2‖ -/ split_ifs <;> simp
lemma so_int (f s) {g : XX → ℂ} (h : Integrable fun x => conj (so f s x) * g x) : ∫ x, conj (so f s x) * g x = ∫ x, conj (f x) * g (s, x) := by
  refine (integral_prod _ h).trans ?_
  --> ⊢ ∫ (x : Bool) (y : Space), (starRingEnd ℂ) (so f s (x, y)) * g (x, y) = …
  change ∫ _, _ ∂Measure.count = _
  --> ⊢ ∫ (x : Bool), ∫ (y : Space), … ∂Measure.count = …
  cases s <;> simp [so]
def aa (f : S1) (s : Bool) : Fk →ₗ[ℝ] Fk where
  toFun F := ⟨an (so f s) F.1, F.2.1.a (so_b f s), F.2.2.a⟩
  map_add' F G := Subtype.ext (funext fun l => by
    --> ⊢ ↑⟨an (so f s) ↑(F + G), ⋯⟩ l = ↑(⟨an (so f s) ↑F, ⋯⟩ + ⟨an (so f s) ↑G, ⋯⟩) l
    change ∫ x, _ * (F.1 _ + G.1 _) = (∫ _, _) + ∫ _, _
    --> ⊢ ∫ (x : XX), (starRingEnd ℂ) (so f s x) * (↑F (x :: l) + ↑G (x :: l)) = (∫ (x : XX), (starRingEnd ℂ) (so f s x) * ↑F (x :: l)) + ∫ (x : XX), (starRingEnd ℂ) (so f s x) * ↑G (x :: l)
    simp only [mul_add]; /-> ⊢ ∫ (x : XX), … + … = (∫ (x : XX), (starRingEnd ℂ) (so f s x) * ↑F (x :: l)) + ∫ (x : XX), (starRingEnd ℂ) (so f s x) * ↑G (x :: l) -/ exact integral_add (F.2.1.i (so_b f s) l) (G.2.1.i (so_b f s) l))
  map_smul' c F := Subtype.ext (funext fun l => by
    --> ⊢ ↑⟨an (so f s) ↑(c • F), ⋯⟩ l = ↑((RingHom.id ℝ) c • ⟨an (so f s) ↑F, ⋯⟩) l
    change ∫ x, _ * (c • F.1 _) = c • ∫ _, _
    --> ⊢ ∫ (x : XX), (starRingEnd ℂ) (so f s x) * c • ↑F (x :: l) = c • ∫ (x : XX), (starRingEnd ℂ) (so f s x) * ↑F (x :: l)
    simp only [mul_smul_comm, integral_smul])
def ad (f : S1) (s : Bool) : Fk →ₗ[ℝ] Fk where
  toFun F := ⟨cr (so f s) F.1, F.2.1.c (so_b f s), F.2.2.c⟩
  map_add' F G := Subtype.ext (funext fun l => cr_add l F.1 G.1)
  map_smul' c F := Subtype.ext (funext fun l => cr_smul c l F.1)
lemma aa_ap (f s F l) : (aa f s F).1 l = ∫ x, conj (f x) * F.1 ((s,x)::l) := so_int f s (F.2.1.i (so_b f s) l)
lemma car {f g} {r : ℝ} (h : Ov g f = r) (s t F) : aa g s (ad f t F) = (if s = t then r else 0) • F - ad f t (aa g s F) := Subtype.ext (funext fun l => by
  --> ⊢ ↑((aa g s) ((ad f t) F)) l = ↑((if s = t then r else 0) • F - (ad f t) ((aa g s) F)) l
  refine (car0 F.2.1 (so_b f t) (so_b g s) l).trans ?_
  --> ⊢ (∫ (x : XX), (starRingEnd ℂ) (so g s x) * so f t x) * ↑F l - cr (so f t) (an (so g s) ↑F) l = …
  rw [so_int _ _ (((so_b g s).cm (so_b f t) wx_b).int wx_i)]
  --> ⊢ (∫ (x : Space), (starRingEnd ℂ) (g x) * so f t (s, x)) * ↑F l - cr (so f t) (an (so g s) ↑F) l = …
  change _ = ((if s = t then r else 0 : ℝ) : ℂ) * F.1 l - cr _ (an _ F.1) l
  --> ⊢ … = ↑(if s = t then r else 0) * ↑F l - cr (so f t) (an (so g s) ↑F) l
  split_ifs with e <;> simp [so, e, ← h, Ov_ap])
lemma acomm (f g s t F) : aa f s (aa g t F) = -aa g t (aa f s F) := Subtype.ext (funext fun l => by
  --> ⊢ ↑((aa f s) ((aa g t) F)) l = ↑(-(aa g t) ((aa f s) F)) l
  change an _ (an _ F.1) l = -an _ (an _ F.1) l
  --> ⊢ an (so f s) (an (so g t) ↑F) l = -an (so g t) (an (so f s) ↑F) l
  have := ((F.2.1 _).comp (e := fun p : XX × XX => (Fin.cons p.2 (Fin.cons p.1 l.get) : Fin (l.length+1+1) → XX)) (by fun_prop))
  --> this : Bd (fun y => wn (Fin.cons y.2 (Fin.cons y.1 l.get))) fun y => ↑F (List.ofFn (Fin.cons y.2 (Fin.cons y.1 l.get)))
  simp only [List.ofFn_cons, List.ofFn_get, wn, Fin.prod_univ_succ, Fin.cons_zero, Fin.cons_succ] at this
  --> this : Bd (fun y => wx y.2 * (wx y.1 * ∏ x, wx (l.get x))) fun y => ↑F (y.2 :: y.1 :: l)
  have I := (((so_b f s).cj.comp measurable_fst).mul (((so_b g t).cj.comp measurable_snd).mul (this.mono (v := fun _ => 1) 1 zero_le_one fun p => by
    --> p : XX × XX  ⊢ wx p.2 * (wx p.1 * ∏ x, wx (l.get x)) ≤ 1 * 1
    rw [one_mul]; exact mul_le_one₀ (wx_b _).2 (mul_nonneg (wx_b _).1 (wn_b _).1) (mul_le_one₀ (wx_b _).2 (wn_b _).1 (wn_b _).2)))).int (wx_i.mul_prod (wx_i.mul_const 1))
  --> I : Integrable (fun x => (starRingEnd ℂ) (so f s x.1) * ((starRingEnd ℂ) (so g t x.2) * ↑F (x.2 :: x.1 :: l))) (volume.prod volume)
  simp only [an, ← integral_const_mul, ← integral_neg]; rw [integral_integral_swap I]
  --> ⊢ ∫ (y : XX) (x : XX), (starRingEnd ℂ) (so f s x) * ((starRingEnd ℂ) (so g t y) * ↑F (y :: x :: l)) = ∫ (a : XX) (a_1 : XX), -((starRingEnd ℂ) (so g t a) * ((starRingEnd ℂ) (so f s a_1) * ↑F (a_1 :: a :: l)))
  congr 1; ext x; congr 1; ext y; rw [show F.1 (x::y::l) = -F.1 (y::x::l) from F.2.2 [] x y l]; /-> x y : XX  ⊢ (starRingEnd ℂ) (so f s y) * ((starRingEnd ℂ) (so g t x) * -↑F (y :: x :: l)) = -((starRingEnd ℂ) (so g t x) * ((starRingEnd ℂ) (so f s y) * ↑F (y :: x :: l))) -/ ring)
def BB (n : ℕ) : Fk →ₗ[ℝ] Fk →ₗ[ℝ] ℝ := LinearMap.mk₂ ℝ (fun F G => (In n F.1 G.1).re / n.factorial)
  (fun F G H => by
    --> ⊢ (In n ↑(F + G) ↑H).re / ↑n.factorial = (In n ↑F ↑H).re / ↑n.factorial + (In n ↑G ↑H).re / ↑n.factorial
    rw [show (F+G).1 = F.1+G.1 from rfl]; /-> ⊢ (In n (↑F + ↑G) ↑H).re / ↑n.factorial = (In n ↑F ↑H).re / ↑n.factorial + (In n ↑G ↑H).re / ↑n.factorial -/ simp [In, add_mul, integral_add (F.2.1.I H.2.1 n) (G.2.1.I H.2.1 n), add_div])
  (fun c F G => by rw [show (c•F).1 = c•F.1 from rfl]; /-> ⊢ (In n (c • ↑F) ↑G).re / ↑n.factorial = c • ((In n ↑F ↑G).re / ↑n.factorial) -/ simp [In, mul_assoc, integral_const_mul, mul_div])
  (fun F G H => by
    --> ⊢ (In n ↑F ↑(G + H)).re / ↑n.factorial = (In n ↑F ↑G).re / ↑n.factorial + (In n ↑F ↑H).re / ↑n.factorial
    rw [show (G+H).1 = G.1+H.1 from rfl]; /-> ⊢ (In n (↑F) (↑G + ↑H)).re / ↑n.factorial = (In n ↑F ↑G).re / ↑n.factorial + (In n ↑F ↑H).re / ↑n.factorial -/ simp [In, mul_add, integral_add (F.2.1.I G.2.1 n) (F.2.1.I H.2.1 n), add_div])
  (fun c F G => by rw [show (c•G).1 = c•G.1 from rfl]; /-> ⊢ (In n (↑F) (c • ↑G)).re / ↑n.factorial = c • ((In n ↑F ↑G).re / ↑n.factorial) -/ simp [In, mul_left_comm _ (c:ℂ), integral_const_mul, mul_div])
lemma BB_ap (n F G) : BB n F G = (In n F.1 G.1).re / n.factorial := rfl
lemma BB_ri (n F G) : BB n F G = (∫ v : Fin n → XX, ri (F.1 (.ofFn v)) (G.1 (.ofFn v))) / n.factorial := by
  rw [BB_ap, In, int_re (F.2.1.I G.2.1 n)]; /-> ⊢ (∫ (x : Fin n → XX), ((starRingEnd ℂ) (↑F (List.ofFn x)) * ↑G (List.ofFn x)).re) / ↑n.factorial = … -/ rfl
lemma BB_sym (n F G) : BB n F G = BB n G F := by simp only [BB_ri, ri_comm]
lemma BB_nn (n F) : 0 ≤ BB n F F := by rw [BB_ri]; /-> ⊢ 0 ≤ (∫ (v : Fin n → XX), ri (↑F (List.ofFn v)) (↑F (List.ofFn v))) / ↑n.factorial -/ exact div_nonneg (integral_nonneg fun _ => ri_nn _) (by positivity)
lemma adj (n f s F G) : BB (n+1) (ad f s F) G = BB n F (aa f s G) := by
  rw [BB_ap, BB_ap]; erw [adj0 (so_b f s) n F.2.1 G.2.1 G.2.2]
  --> ⊢ ((↑n + 1) * In n (↑F) (an (so f s) ↑G)).re / ↑(n + 1).factorial = (In n ↑F ↑((aa f s) G)).re / ↑n.factorial
  simp [Nat.factorial_succ]; rw [mul_div_mul_left _ _ (by positivity)]; /-> ⊢ (In n (↑F) (an (so f s) ↑G)).re / ↑n.factorial = (In n ↑F ↑((aa f s) G)).re / ↑n.factorial -/ rfl
lemma adj' (n f s F G) : BB (n+1) G (ad f s F) = BB n (aa f s G) F := by rw [BB_sym, adj, BB_sym]
lemma adj0' (f s F G) : BB 0 G (ad f s F) = 0 := by rw [BB_ap]; change (In 0 _ (cr _ _)).re / _ = _; /-> ⊢ (In 0 (↑G) (cr (so f s) ↑F)).re / ↑(Nat.factorial 0) = 0 -/ simp [In, cr]
end

section
theorem fa0 (hF : Facts) : type_of% hF.1 := hF.1
theorem fa1 (hF : Facts) : type_of% hF.2.1 := hF.2.1
theorem fa2 (hF : Facts) : type_of% hF.2.2.1 := hF.2.2.1
theorem fa3 (hF : Facts) : type_of% hF.2.2.2.1 := hF.2.2.2.1
theorem fa4 (hF : Facts) : type_of% hF.2.2.2.2.1 := hF.2.2.2.2.1
theorem fa5 (hF : Facts) : type_of% hF.2.2.2.2.2.1 := hF.2.2.2.2.2.1
theorem fa6 (hF : Facts) : type_of% hF.2.2.2.2.2.2.1 := hF.2.2.2.2.2.2.1
theorem fa7 (hF : Facts) : type_of% hF.2.2.2.2.2.2.2.1 := hF.2.2.2.2.2.2.2.1

-- Left out here: 14 repetitive declarations (fa8, fa9, fa10, …, fa21).
open Numerics
section
variable {V : Type} [AddCommGroup V] [Module ℂ V] (B : Sq V)
def lin (n : ℕ) (a : ℕ → ℝ) (f : ℕ → V) : V := ∑ k ∈ range n, (a k : ℂ) • f k
lemma lin_r (n a f) (T : V →ₗ[ℂ] ℂ) {G : ℕ → ℝ} (h : ∀ k < n, T (f k) = G k) : T (lin n a f) = (∑ k ∈ range n, a k * G k : ℝ) := by
  simp only [lin, map_sum, map_smul]; push_cast; /-> ⊢ ∑ x ∈ range n, ↑(a x) • T (f x) = ∑ x ∈ range n, ↑(a x) * ↑(G x) -/ exact sum_congr rfl fun k hk => by rw [h k (mem_range.1 hk)]; /-> k : ℕ;  hk : k ∈ range n  ⊢ ↑(a k) • ↑(G k) = ↑(a k) * ↑(G k) -/ rfl
lemma lin_l' (n a f g) : B (lin n a f) g = ∑ k ∈ range n, a k * B (f k) g := by
  simp [lin, -Complex.coe_smul]
lemma lin_l (n a f g) {G : ℕ → ℝ} (h : ∀ k < n, B (f k) g = G k) : B (lin n a f) g = (∑ k ∈ range n, a k * G k : ℝ) := by
  rw [lin_l']; push_cast; /-> ⊢ ∑ k ∈ range n, ↑(a k) * (B (f k)) g = ∑ x ∈ range n, ↑(a x) * ↑(G x) -/ exact sum_congr rfl fun k hk => by rw [h k (mem_range.1 hk)]
lemma lin_lr {n m a b f g} {G : ℕ → ℕ → ℝ} (h : ∀ k < n, ∀ l < m, B (f k) (g l) = G k l) : B (lin n a f) (lin m b g) = (∑ k ∈ range n, a k * ∑ l ∈ range m, b l * G k l : ℝ) :=
  lin_l B _ _ _ _ fun k hk => lin_r _ _ _ _ (h k hk)
def BG (N : ℕ) (n m : ℕ → ℕ) (f g : ℕ → ℕ → V) (G : ℕ → ℕ → ℕ → ℝ) := ∀ c < N, ∀ d < N, ∀ i < n c, ∀ j < m d, B (f c i) (g d j) = (if c = d then G c i j else 0 : ℝ)
lemma BG.lin {B : Sq V} {N n m f g G} (h : BG B N n m f g G) {n' m' G'} {a b : ℕ → ℕ → ℕ → ℝ}
    (e : ∀ c, ∀ i < n' c, ∀ j < m' c, G' c i j = ∑ k ∈ range (n c), a c i k * ∑ l ∈ range (m c), b c j l * G c k l) :
    BG B N n' m' (fun c i => lin (n c) (a c i) (f c)) (fun c i => lin (m c) (b c i) (g c)) G' := fun c hc d hd i hi j hj => by
  --> ⊢ (B ((fun c i => _root_.lin (n c) (a c i) (f c)) c i)) ((fun c i => _root_.lin (m c) (b c i) (g c)) d j) = ↑(if c = d then G' c i j else 0)
  rw [lin_lr B (h c hc d hd)]; congr 1; split_ifs with k
  --> k : c = d  ⊢ ∑ x ∈ range (n c), a c i x * ∑ x_1 ∈ range (m d), b d j x_1 * G c x x_1 = G' c i j
  · subst k; /-> hd : c < N;  hj : j < m' c  ⊢ ∑ x ∈ range (n c), a c i x * ∑ x_1 ∈ range (m c), b c j x_1 * G c x x_1 = G' c i j -/ rw [e c i hi j hj]
  --> k : ¬c = d  ⊢ ∑ x ∈ range (n c), a c i x * ∑ x ∈ range (m d), b d j x * 0 = 0
  · simp
def cl (N : ℕ) (n : ℕ → ℕ) (z : ℕ → ℕ → ℂ) (f : ℕ → ℕ → V) : V := ∑ c ∈ range N, ∑ i ∈ range (n c), z c i • f c i
def qf (n : ℕ) (z : ℕ → ℂ) (G : ℕ → ℕ → ℝ) := ∑ i ∈ range n, ∑ j ∈ range n, G i j * ri (z i) (z j)
lemma cl_l (N n z f g) : (B (cl N n z f) g).re = ∑ c ∈ range N, ∑ i ∈ range (n c), ri (z c i) (B (f c i) g) := by
  simp [cl, ri]
lemma ri_lin (z n a f) : ri z (lin n a f) = ∑ k ∈ range n, a k * ri z (f k) := by
  simp only [ri, lin, mul_sum, Complex.re_sum]; /-> ⊢ ∑ i ∈ range n, ((starRingEnd ℂ) z * ↑(a i) • f i).re = ∑ k ∈ range n, a k * ((starRingEnd ℂ) z * f k).re -/ exact sum_congr rfl fun _ _ => by simp; /-> x✝ : x✝¹ ∈ range n  ⊢ z.re * (a x✝¹ * (f x✝¹).re) + z.im * (a x✝¹ * (f x✝¹).im) = a x✝¹ * (z.re * (f x✝¹).re + z.im * (f x✝¹).im) -/ ring
lemma ri_lin' (z n a f) : ri (lin n a f) z = ∑ k ∈ range n, a k * ri (f k) z := by simp only [ri_comm _ z, ri_lin]
lemma BG.r {B : Sq V} {N n m f g G} (h : BG B N n m f g G) (z) {c i} (hc : c < N) (hi : i < n c) : B (f c i) (cl N m z g) = _root_.lin (m c) (G c i) (z c) := by
  simp only [cl, map_sum, map_smul]; rw [sum_eq_single_of_mem c (mem_range.2 hc)]
  --> ⊢ ∑ x ∈ range (m c), z c x • (B (f c i)) (g c x) = _root_.lin (m c) (G c i) (z c)
  · exact sum_congr rfl fun j hj => by rw [h c hc c hc i hi j (mem_range.1 hj)]; /-> j : ℕ;  hj : j ∈ range (m c)  ⊢ z c j • ↑(if c = c then G c i j else 0) = ↑(G c i j) • z c j -/ simp [mul_comm]
  --> ⊢ ∀ b ∈ range N, b ≠ c → ∑ x ∈ range (m b), z b x • (B (f c i)) (g b x) = 0
  · exact fun d hd e => sum_eq_zero fun j hj => by rw [h c hc d (mem_range.1 hd) i hi j (mem_range.1 hj)]; /-> d : ℕ;  hd : d ∈ range N;  e : d ≠ c;  j : ℕ;  hj : j ∈ range (m d)  ⊢ z d j • ↑(if c = d then G c i j else 0) = 0 -/ simp [e.symm]
lemma BG.q {B : Sq V} {N n f g G} (h : BG B N n n f g G) (z) : (B (cl N n z f) (cl N n z g)).re = ∑ c ∈ range N, qf (n c) (z c) (G c) := by
  rw [cl_l]; /-> ⊢ ∑ c ∈ range N, ∑ i ∈ range (n c), ri (z c i) ((B (f c i)) (cl N n z g)) = ∑ c ∈ range N, qf (n c) (z c) (G c) -/ exact sum_congr rfl fun c hc => sum_congr rfl fun i hi => by rw [h.r z (mem_range.1 hc) (mem_range.1 hi), ri_lin]
end
lemma sc {M} [AddCommMonoid M] {n : ℕ} {f g : ℕ → M} (h : ∀ i < n, f i = g i) : ∑ i ∈ range n, f i = ∑ i ∈ range n, g i := sum_congr rfl fun i hi => h i (mem_range.1 hi)
lemma sum_lt {M} [AddCommMonoid M] {n m : ℕ} (h : m ≤ n) (f : ℕ → M) : ∑ i ∈ range n, (if i < m then f i else 0) = ∑ i ∈ range m, f i := by
  rw [← sum_filter]; congr 1; ext; simp; omega
lemma qf_psd {n G} (h : psd n G) (z) : 0 ≤ qf n z G := by
  refine (add_nonneg (h fun i => (z i).re) (h fun i => (z i).im)).trans_eq ?_
  --> ⊢ ∑ i ∈ range n, ∑ j ∈ range n, (z i).re * G i j * (z j).re + ∑ i ∈ range n, ∑ j ∈ range n, (z i).im * G i j * (z j).im = qf n z G
  simp only [← sum_add_distrib]; /-> ⊢ ∑ x ∈ range n, ∑ x_1 ∈ range n, ((z x).re * G x x_1 * (z x_1).re + (z x).im * G x x_1 * (z x_1).im) = qf n z G -/ exact sc fun _ _ => sc fun _ _ => by rw [ri_eq]; /-> x✝² : x✝³ < n;  x✝ : x✝¹ < n  ⊢ (z x✝³).re * G x✝³ x✝¹ * (z x✝¹).re + (z x✝³).im * G x✝³ x✝¹ * (z x✝¹).im = G x✝³ x✝¹ * ((z x✝³).re * (z x✝¹).re + (z x✝³).im * (z x✝¹).im) -/ ring
lemma qf_add (n z) (G H : ℕ → ℕ → ℝ) : qf n z (fun i j => G i j + H i j) = qf n z G + qf n z H := by simp [qf, add_mul, sum_add_distrib]
lemma qf_sub (n z) (G H : ℕ → ℕ → ℝ) : qf n z (fun i j => G i j - H i j) = qf n z G - qf n z H := by simp [qf, sub_mul]
lemma qf_mul (n z a) (G : ℕ → ℕ → ℝ) : qf n z (fun i j => a * G i j) = a * qf n z G := by simp [qf, mul_sum, mul_assoc]
lemma qf_sum (n z m) (G : ℕ → ℕ → ℕ → ℝ) : qf n z (fun i j => ∑ k ∈ range m, G k i j) = ∑ k ∈ range m, qf n z (G k) := by
  induction m with
  --> ⊢ (qf n z fun i j => ∑ k ∈ range 0, G k i j) = ∑ k ∈ range 0, qf n z (G k)
  | zero => simp [qf]
  --> h : (qf n z fun i j => ∑ k ∈ range m, G k i j) = ∑ k ∈ range m, qf n z (G k)
  --> ⊢ (qf n z fun i j => ∑ k ∈ range (m + 1), G k i j) = ∑ k ∈ range (m + 1), qf n z (G k)
  | succ m h => simp only [sum_range_succ, qf_add, h]
lemma qf_one (n z) (a b : ℕ → ℝ) : qf n z (fun i j => a i * b j) = ri (lin n a z) (lin n b z) := by
  rw [ri_lin']; /-> ⊢ (qf n z fun i j => a i * b j) = ∑ k ∈ range n, a k * ri (z k) (lin n b z) -/ simp only [qf, ri_lin, mul_sum, mul_assoc]
lemma qf_lin (n m z) (a G : ℕ → ℕ → ℝ) : qf n z (fun i j => ∑ p ∈ range m, a p i * ∑ q ∈ range m, a q j * G p q) = qf m (fun p => lin n (a p) z) G := by
  simp only [mul_sum, qf_sum]; refine sc fun _ _ => sc fun _ _ => ?_
  --> x✝² : x✝³ < m;  x✝ : x✝¹ < m
  --> ⊢ (qf n z fun i j => a x✝³ i * (a x✝¹ j * G x✝³ x✝¹)) = G x✝³ x✝¹ * ri ((fun p => lin n (a p) z) x✝³) ((fun p => lin n (a p) z) x✝¹)
  rw [← qf_one, ← qf_mul]; congr 1; ext; /-> x✝⁴ : x✝⁵ < m  ⊢ a x✝⁵ x✝¹ * (a x✝³ x✝ * G x✝⁵ x✝³) = G x✝⁵ x✝³ * (a x✝⁵ x✝¹ * a x✝³ x✝) -/ ring
lemma qf_cg {n z} {G H : ℕ → ℕ → ℝ} (h : ∀ i < n, ∀ j < n, G i j = H i j) : qf n z G = qf n z H := sc fun i a => sc fun j b => by rw [h i a j b]
lemma blk {ι} (s : Finset ι) (N : ℕ) (n : ℕ → ℕ) (b k : ι → ℕ) (e : ℕ → ℕ → ι) (h1 : ∀ i ∈ s, b i < N ∧ k i < n (b i) ∧ e (b i) (k i) = i)
    (h2 : ∀ c < N, ∀ l < n c, b (e c l) = c ∧ k (e c l) = l ∧ e c l ∈ s) (G : ι → ι → ℝ) (z : ι → ℂ) (h : ∀ i j, b i ≠ b j → i ∈ s → j ∈ s → G i j = 0) :
    ∑ i ∈ s, ∑ j ∈ s, G i j * ri (z i) (z j) = ∑ c ∈ range N, qf (n c) (fun l => z (e c l)) fun l m => G (e c l) (e c m) := by
  have H (f : ι → ℝ) : ∑ i ∈ s, f i = ∑ c ∈ range N, ∑ l ∈ range (n c), f (e c l) := by
    rw [sum_sigma']; /-> ⊢ ∑ i ∈ s, f i = ∑ x ∈ (range N).sigma fun c => range (n c), f (e x.fst x.snd) -/ apply sum_nbij' (fun i => ⟨b i, k i⟩) (fun p => e p.1 p.2) <;> simp +contextual [h1, h2]
  simp only [H]; refine sc fun c hc => sc fun l hl => ?_
  --> c : ℕ;  hc : c < N;  l : ℕ;  hl : l < n c
  --> ⊢ ∑ c_1 ∈ range N, ∑ l_1 ∈ range (n c_1), G (e c l) (e c_1 l_1) * ri (z (e c l)) (z (e c_1 l_1)) = ∑ j ∈ range (n c), (fun l m => G (e c l) (e c m)) l j * ri ((fun l => z (e c l)) l) ((fun l => z (e c l)) j)
  refine sum_eq_single_of_mem c (mem_range.2 hc) fun d hd x => sum_eq_zero fun m hm => ?_
  --> d : ℕ;  hd : d ∈ range N;  x : d ≠ c;  m : ℕ;  hm : m ∈ range (n d)
  --> ⊢ G (e c l) (e d m) * ri (z (e c l)) (z (e d m)) = 0
  have u := h2 c hc l hl; have v := h2 d (mem_range.1 hd) m (mem_range.1 hm)
  --> u : b (e c l) = c ∧ k (e c l) = l ∧ e c l ∈ s;  v : b (e d m) = d ∧ k (e d m) = m ∧ e d m ∈ s
  rw [h _ _ (by omega) u.2.2 v.2.2, zero_mul]
lemma am_lt {c} (h : c < 13) : am c < 7 := by unfold am; omega
lemma Ov_sym (f g) : conj (Ov f g) = Ov g f := F1_sym ..
lemma gB_ov (s c d i j) : Ov (gB s c i) (gB s d j) = (if c = d then Sm s (am c) i j else 0 : ℝ) :=
  gd_eq s 0 (k := 1) (ty := 0) (tz := 0) (by simp) (by simp) (by simp) c d i j
def oc (s c p : ℕ) : S1 := lin (cn s (am c)) (co s (am c) p) (gB s c)
def ob (s p : ℕ) : S1 := oc s (ch (s+2) p) (lo (s+2) p)
lemma oc_on (hF : Facts) {s c} (hs : s < 2) (hc : c < 13) : ∀ p < cn (s+2) (am c), ∀ q < cn (s+2) (am c), Ov (oc s c p) (oc s c q) = dl p q := by
  have gp := fa2 hF s hs _ (am_lt hc)
  --> gp : ∀ p < cn (s + 2) (am c), 0 < gn s (am c) p
  set n := cn (s+2) (am c) with hn
  --> ⊢ ∀ p < n, ∀ q < n, (Ov (oc s c p)) (oc s c q) = ↑(dl p q)
  let b (p) := lin (cn s (am c)) (c0 s (am c) p) (gB s c)
  let v (p) := lin n (gs s (am c) p) b
  have bb (p q) : Ov (b p) (b q) = Sc s (am c) p q := lin_lr Ov fun _ _ _ _ => by rw [gB_ov, if_pos rfl]
  let r (q p) := ∑ i ∈ range n, gs s (am c) q i * Sc s (am c) i p
  have vb (q p) : Ov (v q) (b p) = r q p := lin_l Ov _ _ _ _ fun _ _ => bb _ _
  have ve (p) (h : p < n) : v p = b p - lin p (fun q => r q p / r q q) v := by
    have e (k) : gs s (am c) p k = dl p k - ∑ q ∈ range p, r q p / r q q * gs s (am c) q k := by rw [gs, if_pos h]
    simp only [v, lin, e, Complex.ofReal_sub, Complex.ofReal_sum, Complex.ofReal_mul, sub_smul, sum_sub_distrib, sum_smul, smul_sum, mul_smul]
    --> ⊢ ∑ x ∈ range n, ↑(dl p x) • b x - ∑ x ∈ range n, ∑ x_1 ∈ range p, ↑(r x_1 p / r x_1 x_1) • ↑(gs s (am c) x_1 x) • b x = b p - ∑ k ∈ range p, ∑ x ∈ range n, ↑(r k p / r k k) • ↑(gs s (am c) k x) • b x
    rw [sum_comm]; /-> ⊢ ∑ x ∈ range n, ↑(dl p x) • b x - ∑ y ∈ range p, ∑ x ∈ range n, ↑(r y p / r y y) • ↑(gs s (am c) y x) • b x = … -/ simp [dl, h]
  have o (m) : m ≤ n → ∀ p < m, ∀ q < m, Ov (v p) (v q) = (if p = q then r p p else 0 : ℝ) := by
    induction m with
    --> ⊢ 0 ≤ n → ∀ p < 0, ∀ q < 0, (Ov (v p)) (v q) = ↑(if p = q then r p p else 0)
    | zero => simp
    | succ m ih =>
      --> ih : m ≤ n → ∀ p < m, ∀ q < m, (Ov (v p)) (v q) = ↑(if p = q then r p p else 0)
      --> ⊢ m + 1 ≤ n → ∀ p < m + 1, ∀ q < m + 1, (Ov (v p)) (v q) = ↑(if p = q then r p p else 0)
      intro h; have ih := ih (by omega)
      --> h : m + 1 ≤ n;  ih : ∀ p < m, ∀ q < m, (Ov (v p)) (v q) = ↑(if p = q then r p p else 0)
      have a (q) (hq : q < m) : Ov (v q) (v m) = 0 := by
        have : r q q ≠ 0 := (gp q (by omega)).ne'
        rw [ve m h, map_sub, vb, lin_r _ _ _ _ (ih q hq)]; /-> ⊢ ↑(r q m) - ↑(∑ k ∈ range m, r k m / r k k * if q = k then r q q else 0) = 0 -/ simp [hq, this]
      have a' (q) (hq : q < m) : Ov (v m) (v q) = (0:ℝ) := by rw [← Ov_sym, a q hq]; /-> ⊢ (starRingEnd ℂ) 0 = ↑0 -/ simp
      intro p hp q hq
      --> p : ℕ;  hp : p < m + 1;  q : ℕ;  hq : q < m + 1
      rcases Nat.lt_succ_iff_lt_or_eq.1 hp with hp|hp <;> rcases Nat.lt_succ_iff_lt_or_eq.1 hq with hq|hq
      --> hp : p < m;  hq : q < m
      · exact ih p hp q hq
      --> hp : p < m;  hq : q = m
      · simp [hq, a p hp, hp.ne]
      --> hp : p = m;  hq : q < m
      · simp [hp, a' q hq, hq.ne']
      --> hp : p = m;  hq : q = m
      · rw [hp, hq]; nth_rw 2 [ve m h]; rw [map_sub, vb, lin_r _ _ _ _ a']; /-> ⊢ ↑(r m m) - ↑(∑ k ∈ range m, r k m / r k k * 0) = ↑(if m = m then r m m else 0) -/ simp
  have e (p) (h : p < n) : oc s c p = (((√(r p p))⁻¹ : ℝ) : ℂ) • v p := by
    simp only [oc, v, b, lin, smul_sum, smul_smul]; rw [sum_comm]; refine sc fun k hk => ?_
    --> k : ℕ;  hk : k < cn s (am c)
    --> ⊢ ↑(co s (am c) p k) • gB s c k = ∑ x ∈ range n, (↑(√(r p p))⁻¹ * (↑(gs s (am c) p x) * ↑(c0 s (am c) x k))) • gB s c k
    rw [co, if_pos ⟨h, hk⟩, ← sum_smul, ← mul_sum, div_eq_inv_mul]; /-> ⊢ ↑((√(gn s (am c) p))⁻¹ * ∑ i ∈ range (cn (s + 2) (am c)), gs s (am c) p i * c0 s (am c) i k) • gB s c k = (↑(√(r p p))⁻¹ * ∑ i ∈ range n, ↑(gs s (am c) p i) * ↑(c0 s (am c) i k)) • gB s c k -/ norm_cast
  intro p hp q hq
  --> p : ℕ;  hp : p < n;  q : ℕ;  hq : q < n
  rw [e p hp, e q hq, map_smul, map_smulₛₗ, LinearMap.smul_apply, o n le_rfl p hp q hq, Complex.conj_ofReal]
  --> ⊢ ↑(√(r q q))⁻¹ • ↑(√(r p p))⁻¹ • ↑(if p = q then r p p else 0) = ↑(dl p q)
  simp only [smul_eq_mul, ← Complex.ofReal_mul, dl]; congr 1; split_ifs with h
  --> h : p = q  ⊢ (√(r q q))⁻¹ * ((√(r p p))⁻¹ * r p p) = ↑1
  · subst h; have : 0 < r p p := gp p hp; field_simp; /-> hq : p < n  ⊢ r p p = √(r p p) ^ 2 * ↑1 -/ simp [sq_sqrt this.le]
  --> h : ¬p = q  ⊢ (√(r q q))⁻¹ * ((√(r p p))⁻¹ * 0) = ↑0
  · simp
lemma ob_on (hF : Facts) {s} (hs : s < 2) : ∀ p < tot (s+2), ∀ q < tot (s+2), Ov (ob s p) (ob s q) = dl p q := by
  intro p hp q hq
  --> p : ℕ;  hp : p < tot (s + 2);  q : ℕ;  hq : q < tot (s + 2)
  have a := fa0 hF (s+2) (by omega) p hp; have b := fa0 hF (s+2) (by omega) q hq
  --> a : ch (s + 2) p < 13 ∧ lo (s + 2) p < cn (s + 2) (am (ch (s + 2) p)) ∧ fo (s + 2) (ch (s + 2) p) + lo (s + 2) p = p
  --> b : ch (s + 2) q < 13 ∧ lo (s + 2) q < cn (s + 2) (am (ch (s + 2) q)) ∧ fo (s + 2) (ch (s + 2) q) + lo (s + 2) q = q
  by_cases h : ch (s+2) p = ch (s+2) q
  --> h : ch (s + 2) p = ch (s + 2) q
  · unfold ob; rw [h] at a ⊢; rw [oc_on hF hs a.1 _ a.2.1 _ b.2.1]; unfold dl; congr 2; /-> a : ch (s + 2) q < 13 ∧ lo (s + 2) p < cn (s + 2) (am (ch (s + 2) q)) ∧ fo (s + 2) (ch (s + 2) q) + lo (s + 2) p = p  ⊢ (if lo (s + 2) p = lo (s + 2) q then 1 else 0) = if p = q then 1 else 0 -/ exact if_congr ⟨fun _ => by omega, fun e => by rw [e]⟩ rfl rfl
  --> h : ¬ch (s + 2) p = ch (s + 2) q
  · unfold ob oc; rw [lin_lr Ov fun _ _ _ _ => gB_ov ..]; /-> ⊢ ↑(∑ k ∈ range (cn s (am (ch (s + 2) p))), co s (am (ch (s + 2) p)) (lo (s + 2) p) k * ∑ l ∈ range (cn s (am (ch (s + 2) q))), co s (am (ch (s + 2) q)) (lo (s + 2) q) l * if ch (s + 2) p = ch (s + 2) q then Sm s (am (ch (s + 2) p)) k l else 0) = ↑(dl p q) -/ simp [h, dl, show p ≠ q from fun e => h (e ▸ rfl)]
lemma tn_l (n a f g) : tn (lin n a f) g = lin n a fun k => tn (f k) g := by simp only [lin, map_sum, map_smul, LinearMap.sum_apply, LinearMap.smul_apply]
lemma tn_r (n a f g) : tn g (lin n a f) = lin n a fun k => tn g (f k) := by simp only [lin, map_sum, map_smul]
section
variable (s : ℕ)
def xA (i j k l : ℕ) := if j ≤ i then t0 s i j k (lo s l) else t0 s j i l (lo s k)
def xB (i j k l : ℕ) := if max k l ≤ max i j then xA s i j k l else xA s k l i j
def x1 (i j r l : ℕ) := let c := ch (s+2) r; let d := ch s i + ch s j - c
  if l < cn s (am d) then ∑ k ∈ range (cn s (am c)), co s (am c) (lo (s+2) r) k * xB s i j (fo s c + k) (fo s d + l) else 0
def x2 (i j r u : ℕ) := let d := ch s i + ch s j - ch (s+2) r
  if u < cn (s+2) (am d) then ∑ l ∈ range (cn s (am d)), co s (am d) u l * x1 s i j r l else 0
def x3 (i q r u : ℕ) := let c := ch (s+2) q
  if u < cn (s+2) (am (ch s i + c - ch (s+2) r)) then ∑ k ∈ range (cn s (am c)), co s (am c) (lo (s+2) q) k * x2 s i (fo s c + k) r u else 0
def x4 (p q r u : ℕ) := let c := ch (s+2) p
  if u < cn (s+2) (am (c + ch (s+2) q - ch (s+2) r)) then ∑ k ∈ range (cn s (am c)), co s (am c) (lo (s+2) p) k * x3 s (fo s c + k) q r u else 0
def xV (p q r u : ℕ) := if ch (s+2) p + ch (s+2) q = ch (s+2) r + ch (s+2) u then x4 s p q r (lo (s+2) u) else 0
end
lemma xV_eq (hF : Facts) {s} (hs : s < 2) {p q r u} (hp : p < tot (s+2)) (hq : q < tot (s+2)) (hr : r < tot (s+2)) (hu : u < tot (s+2)) :
    F2 (2*s) (tn (ob s p) (ob s q)) (tn (ob s r) (ob s u)) = xV s p q r u := by
  let g (i) := gB s (ch s i) (lo s i)
  have h0 (i j k l) (hl : l < tot s) (h : ch s i + ch s j = ch s k + ch s l) (o : j ≤ i ∧ k ≤ i ∧ l ≤ i) : F2 (2*s) (tn (g i) (g j)) (tn (g k) (g l)) = t0 s i j k (lo s l) := by
    simp [g, e4_eq hs, t0, h, o, fa0 hF s (by omega) l hl]
  have hA (i j k l) (hk : k < tot s) (hl : l < tot s) (h : ch s i + ch s j = ch s k + ch s l) (o : max k l ≤ max i j) : F2 (2*s) (tn (g i) (g j)) (tn (g k) (g l)) = xA s i j k l := by
    unfold xA; split_ifs
    --> h✝ : j ≤ i  ⊢ ((F2 (2 * s)) ((tn (g i)) (g j))) ((tn (g k)) (g l)) = ↑(t0 s i j k (lo s l))
    · apply h0 <;> omega
    --> h✝ : ¬j ≤ i  ⊢ ((F2 (2 * s)) ((tn (g i)) (g j))) ((tn (g k)) (g l)) = ↑(t0 s j i l (lo s k))
    · rw [F2_swap]; /-> ⊢ ((F2 (2 * s)) ((tn (g j)) (g i))) ((tn (g l)) (g k)) = ↑(t0 s j i l (lo s k)) -/ apply h0 <;> omega
  have hB (i j k l) (hi : i < tot s) (hj : j < tot s) (hk : k < tot s) (hl : l < tot s) (h : ch s i + ch s j = ch s k + ch s l) : F2 (2*s) (tn (g i) (g j)) (tn (g k) (g l)) = xB s i j k l := by
    unfold xB; split_ifs
    --> h✝ : max k l ≤ max i j  ⊢ ((F2 (2 * s)) ((tn (g i)) (g j))) ((tn (g k)) (g l)) = ↑(xA s i j k l)
    · apply hA <;> omega
    --> h✝ : ¬max k l ≤ max i j  ⊢ ((F2 (2 * s)) ((tn (g i)) (g j))) ((tn (g k)) (g l)) = ↑(xA s k l i j)
    · rw [← F2_sym, hA, Complex.conj_ofReal] <;> omega
  have U := fa0 hF (s+2) (by omega)
  --> U : ∀ i < tot (s + 2), ch (s + 2) i < 13 ∧ lo (s + 2) i < cn (s + 2) (am (ch (s + 2) i)) ∧ fo (s + 2) (ch (s + 2) i) + lo (s + 2) i = i
  have P := fun p hp => fa1 hF s (by omega) _ (U p hp).1
  --> P : ∀ p < tot (s + 2), ∀ k < cn s (am (ch (s + 2) p)), ch s (fo s (ch (s + 2) p) + k) = ch (s + 2) p ∧ lo s (fo s (ch (s + 2) p) + k) = k ∧ fo s (ch (s + 2) p) + k < tot s
  unfold xV; split_ifs with h
  --> h : ch (s + 2) p + ch (s + 2) q = ch (s + 2) r + ch (s + 2) u
  --> ⊢ ((F2 (2 * s)) ((tn (ob s p)) (ob s q))) ((tn (ob s r)) (ob s u)) = ↑(x4 s p q r (lo (s + 2) u))
  · simp only [x4, h, Nat.add_sub_cancel_left, U u hu, if_true]
    --> ⊢ … = ↑(∑ k ∈ range (cn s (am (ch (s + 2) p))), co s (am (ch (s + 2) p)) (lo (s + 2) p) k * x3 s (fo s (ch (s + 2) p) + k) q r (lo (s + 2) u))
    rw [ob, oc, tn_l]; refine lin_l _ _ _ _ _ fun i hi => ?_
    --> i : ℕ;  hi : i < cn s (am (ch (s + 2) p))
    --> ⊢ ((F2 (2 * s)) ((tn (gB s (ch (s + 2) p) i)) (ob s q))) ((tn (ob s r)) (ob s u)) = ↑(x3 s (fo s (ch (s + 2) p) + i) q r (lo (s + 2) u))
    have I := P p hp i hi
    --> I : ch s (fo s (ch (s + 2) p) + i) = ch (s + 2) p ∧ lo s (fo s (ch (s + 2) p) + i) = i ∧ fo s (ch (s + 2) p) + i < tot s
    simp only [x3, I, h, Nat.add_sub_cancel_left, U u hu, if_true]
    --> ⊢ … = ↑(∑ k ∈ range (cn s (am (ch (s + 2) q))), co s (am (ch (s + 2) q)) (lo (s + 2) q) k * x2 s (fo s (ch (s + 2) p) + i) (fo s (ch (s + 2) q) + k) r (lo (s + 2) u))
    rw [ob, oc, tn_r]; refine lin_l _ _ _ _ _ fun j hj => ?_
    --> j : ℕ;  hj : j < cn s (am (ch (s + 2) q))
    --> ⊢ ((F2 (2 * s)) ((tn (gB s (ch (s + 2) p) i)) (gB s (ch (s + 2) q) j))) ((tn (ob s r)) (ob s u)) = ↑(x2 s (fo s (ch (s + 2) p) + i) (fo s (ch (s + 2) q) + j) r (lo (s + 2) u))
    have J := P q hq j hj
    --> J : ch s (fo s (ch (s + 2) q) + j) = ch (s + 2) q ∧ lo s (fo s (ch (s + 2) q) + j) = j ∧ fo s (ch (s + 2) q) + j < tot s
    simp only [x2, I, J, h, Nat.add_sub_cancel_left, U u hu, if_true]
    --> ⊢ … = ↑(∑ x ∈ range (cn s (am (ch (s + 2) u))), co s (am (ch (s + 2) u)) (lo (s + 2) u) x * x1 s (fo s (ch (s + 2) p) + i) (fo s (ch (s + 2) q) + j) r x)
    rw [ob.eq_1 s u, oc, tn_r]; refine lin_r _ _ _ _ fun l hl => ?_
    --> l : ℕ;  hl : l < cn s (am (ch (s + 2) u))
    --> ⊢ … ((tn (ob s r)) (gB s (ch (s + 2) u) l)) = ↑(x1 s (fo s (ch (s + 2) p) + i) (fo s (ch (s + 2) q) + j) r l)
    have L := P u hu l hl
    --> L : ch s (fo s (ch (s + 2) u) + l) = ch (s + 2) u ∧ lo s (fo s (ch (s + 2) u) + l) = l ∧ fo s (ch (s + 2) u) + l < tot s
    simp only [x1, I, J, h, Nat.add_sub_cancel_left, hl, if_true]
    --> ⊢ … = ↑(∑ x ∈ range (cn s (am (ch (s + 2) r))), co s (am (ch (s + 2) r)) (lo (s + 2) r) x * xB s (fo s (ch (s + 2) p) + i) (fo s (ch (s + 2) q) + j) (fo s (ch (s + 2) r) + x) (fo s (ch (s + 2) u) + l))
    rw [ob, oc, tn_l]; refine lin_r _ _ _ _ fun k hk => ?_
    --> k : ℕ;  hk : k < cn s (am (ch (s + 2) r))
    --> ⊢ … ((tn (gB s (ch (s + 2) r) k)) (gB s (ch (s + 2) u) l)) = ↑(xB s (fo s (ch (s + 2) p) + i) (fo s (ch (s + 2) q) + j) (fo s (ch (s + 2) r) + k) (fo s (ch (s + 2) u) + l))
    have K := P r hr k hk
    --> K : ch s (fo s (ch (s + 2) r) + k) = ch (s + 2) r ∧ lo s (fo s (ch (s + 2) r) + k) = k ∧ fo s (ch (s + 2) r) + k < tot s
    rw [← hB _ _ _ _ I.2.2 J.2.2 K.2.2 L.2.2 (by omega)]; /-> ⊢ … = ((F2 (2 * s)) ((tn (g (fo s (ch (s + 2) p) + i))) (g (fo s (ch (s + 2) q) + j)))) ((tn (g (fo s (ch (s + 2) r) + k))) (g (fo s (ch (s + 2) u) + l))) -/ simp only [g, I, J, K, L]
  --> h : ¬ch (s + 2) p + ch (s + 2) q = ch (s + 2) r + ch (s + 2) u
  --> ⊢ ((F2 (2 * s)) ((tn (ob s p)) (ob s q))) ((tn (ob s r)) (ob s u)) = ↑0
  · simp only [ob, oc, tn_l, tn_r, lin_l']; simp only [lin, map_sum, map_smul, e4_eq hs, h]; simp
def uA (j c s : ℕ) : S1 := lin (nb (am c)) (ua j (am c) s) (gB 1 c)
def uB (j c s : ℕ) : S1 := lin (nb (am c)) (ub j (am c) s) (gB 1 (12-c))
def uP (j : ℕ) : S2 := ∑ c ∈ range 13, ∑ s ∈ range (nb (am c)), (tn (uA j c s) (uB j c s) + tn (uB j c s) (uA j c s))
end

section
open Numerics
def QQ (t : ℕ) : Sq S1 := Ov.comp Aop - ((15.4:ℝ):ℂ) • F1 0 (ax (zc t))
lemma QQ_ap (t f g) : QQ t f g = Ov (Aop f) g - (15.4:ℝ) * F1 0 (ax (zc t)) f g := rfl
lemma QQ_sym (t f g) : (QQ t f g).re = (QQ t g f).re := by
  rw [← Complex.conj_re]; /-> ⊢ ((starRingEnd ℂ) (((QQ t) f) g)).re = (((QQ t) g) f).re -/ simp only [QQ_ap, Aop_ov, map_sub, map_add, map_mul, map_sum, Complex.conj_ofReal, Ov_sym, F1_sym]
def DD (c k : ℕ) := dB 1 c (k / nf (am c)) (k % nf (am c))
lemma DD0 {c k} (h : k < nf (am c)) : DD c k = gB 1 c k := by simp [DD, dB, Nat.div_eq_of_lt h, Nat.mod_eq_of_lt h]
lemma DD1 {c k} (h : k < nf (am c)) : DD c (nf (am c) + k) = Aop (gB 1 c k) := by
  rw [DD, Nat.add_div_left _ (by omega)]; /-> ⊢ dB 1 c (k / nf (am c) + 1) ((nf (am c) + k) % nf (am c)) = Aop (gB 1 c k) -/ simp [dB, Nat.mod_eq_of_lt h]
lemma G2_eq (k t) {c d i j} (hi : i < 2*nf (am c)) (hj : j < 2*nf (am d)) (h : k = 2 ∨ j < nf (am d) ∧ (k = 1 ∨ k = 0 ∧ i < nf (am c))) :
    F1 k (ax (zc t)) (DD c i) (DD d j) = (if c = d then G2 k t (am c) i j else 0 : ℝ) := by
  have a := Nat.div_lt_of_lt_mul (mul_comm 2 _ ▸ hi); have b := Nat.div_lt_of_lt_mul (mul_comm 2 _ ▸ hj)
  --> a : i / nf (am c) < 2;  b : j / nf (am d) < 2
  unfold DD G2; split_ifs with e l
  --> e : c = d;  l : j ≤ i
  --> ⊢ ((F1 k (ax (zc t))) (dB 1 c (i / nf (am c)) (i % nf (am c)))) (dB 1 d (j / nf (am d)) (j % nf (am d))) = ↑(G1 k t (am c) i j)
  · subst e; /-> hj : j < 2 * nf (am c);  h : k = 2 ∨ j < nf (am c) ∧ (k = 1 ∨ k = 0 ∧ i < nf (am c));  b : j / nf (am c) < 2  ⊢ … (dB 1 c (j / nf (am c)) (j % nf (am c))) = ↑(G1 k t (am c) i j) -/ rw [gd_eq _ _ (by omega) a b, if_pos rfl, G1, if_pos (by split_ifs <;> omega)]
  --> e : c = d;  l : ¬j ≤ i
  --> ⊢ ((F1 k (ax (zc t))) (dB 1 c (i / nf (am c)) (i % nf (am c)))) (dB 1 d (j / nf (am d)) (j % nf (am d))) = ↑(G1 k t (am c) j i)
  · subst e; /-> hj : j < 2 * nf (am c);  h : k = 2 ∨ j < nf (am c) ∧ (k = 1 ∨ k = 0 ∧ i < nf (am c));  b : j / nf (am c) < 2  ⊢ … (dB 1 c (j / nf (am c)) (j % nf (am c))) = ↑(G1 k t (am c) j i) -/ rw [← F1_sym, gd_eq _ _ (by omega) b a, if_pos rfl, G1, if_pos (by split_ifs <;> omega), Complex.conj_ofReal]
  --> e : ¬c = d
  --> ⊢ ((F1 k (ax (zc t))) (dB 1 c (i / nf (am c)) (i % nf (am c)))) (dB 1 d (j / nf (am d)) (j % nf (am d))) = ↑0
  · rw [gd_eq _ _ (by omega) a b, if_neg e]
lemma bW (t) : BG (F1 0 (ax (zc t))) 13 (fun c => nf (am c)) (fun c => nf (am c)) (gB 1) (gB 1) fun c => G2 0 t (am c) := fun c _ d _ i hi j hj => by
  --> ⊢ ((F1 0 (ax (zc t))) (gB 1 c i)) (gB 1 d j) = ↑(if c = d then (fun c => G2 0 t (am c)) c i j else 0)
  simp only at hi hj; rw [← DD0 hi, ← DD0 hj]; /-> hi : i < nf (am c);  hj : j < nf (am d)  ⊢ ((F1 0 (ax (zc t))) (DD c i)) (DD d j) = ↑(if c = d then (fun c => G2 0 t (am c)) c i j else 0) -/ apply G2_eq <;> omega
lemma bS (t) : BG Ov 13 (fun c => 2*nf (am c)) (fun c => nf (am c)) DD (gB 1) fun c => G2 1 t (am c) := fun c _ d _ i hi j hj => by
  --> ⊢ (Ov (DD c i)) (gB 1 d j) = ↑(if c = d then (fun c => G2 1 t (am c)) c i j else 0)
  simp only at hi hj; rw [← DD0 hj]; /-> hi : i < 2 * nf (am c);  hj : j < nf (am d)  ⊢ (Ov (DD c i)) (DD d j) = ↑(if c = d then (fun c => G2 1 t (am c)) c i j else 0) -/ exact G2_eq 1 t hi (by omega) (by omega)
lemma bR (t) : BG (F1 2 (ax (zc t))) 13 (fun c => 2*nf (am c)) (fun c => 2*nf (am c)) DD DD fun c => G2 2 t (am c) := fun c _ d _ i hi j hj => G2_eq 2 t hi hj (.inl rfl)
lemma bQ (t) : BG (QQ t) 13 (fun c => nf (am c)) (fun c => nf (am c)) (gB 1) (gB 1) fun c => Qm t (am c) := fun c a d b i hi j hj => by
  --> ⊢ ((QQ t) (gB 1 c i)) (gB 1 d j) = ↑(if c = d then (fun c => Qm t (am c)) c i j else 0)
  simp only at hi; rw [QQ_ap, bW t c a d b i hi j hj, ← DD1 hi, bS t c a d b _ (by simp only; omega) j hj]; /-> hi : i < nf (am c)  ⊢ ↑(if c = d then (fun c => G2 1 t (am c)) c (nf (am c) + i) j else 0) - ↑15.4 * ↑(if c = d then (fun c => G2 0 t (am c)) c i j else 0) = … -/ split_ifs <;> simp [Qm]
def PH (t c h : ℕ) := lin (nf (am c)) (ph t (am c) h) (gB 1 c)
def UU (t c h : ℕ) := lin (nf (am c)) (uu t (am c) h) (gB 1 c)
def SS (t c h : ℕ) := lin (2*nf (am c)) (ss t (am c) h) (DD c)
macro "tb" a:ident b:ident : tactic => `(tactic| (intro c i hi j hj; simp only [$a:ident]; rw [if_pos ⟨hi, hj⟩]; refine sc fun k hk => ?_; simp only [$b:ident]; rw [if_pos ⟨hj, hk⟩]))
lemma leh (hF : Facts) {t} (ht : t < 2) (f) : 0 ≤ (QQ t f f).re + ∑ c ∈ range 13, ∑ h ∈ range (nh (am c)), ri (QQ t (PH t c h) f) (QQ t (PH t c h) f) := by
  obtain ⟨l, hl⟩ := Hy.count (ax (zc t))
  --> l : S1 →ₗ[ℂ] (n : Fin 6) × Fin (↑n + 1) × Fin (↑n + 1) → ℂ
  --> hl : ∀ (f : S1), l f = 0 → 15.4 * (((F1 0 (ax (zc t))) f) f).re ≤ ((Ov (Aop f)) f).re
  have pos (f) (h : l f = 0) : 0 ≤ (QQ t f f).re := by rw [QQ_ap, Complex.sub_re, Complex.re_ofReal_mul]; /-> ⊢ 0 ≤ ((Ov (Aop f)) f).re - 15.4 * (((F1 0 (ax (zc t))) f) f).re -/ linarith [hl f h]
  have g : BG (QQ t) 13 (fun c => nh (am c)) (fun c => nh (am c)) (PH t) (PH t) fun c => pQp t (am c) := (bQ t).lin (by tb pQp pQp1)
  let T := Fintype.linearCombination ℂ fun i : Σ c : Fin 13, Fin (nh (am c)) => PH t i.1 i.2
  have neg (y) : (QQ t (T y) (T y)).re + ∑ i, ri (y i) (y i) ≤ 0 := by
    let z (c h : ℕ) : ℂ := if e : c < 13 ∧ h < nh (am c) then y ⟨⟨c, e.1⟩, ⟨h, e.2⟩⟩ else 0
    have e : T y = cl 13 (fun c => nh (am c)) z (PH t) := by simp [T, Fintype.linearCombination_apply, cl, sum_range, Fintype.sum_sigma, z]
    rw [e, g.q, sum_range, Fintype.sum_sigma, ← sum_add_distrib]; refine sum_nonpos fun c _ => ?_
    --> c : Fin 13;  x✝ : c ∈ univ
    --> ⊢ qf (nh (am ↑c)) (z ↑c) (pQp t (am ↑c)) + ∑ y_1, ri (y ⟨c, y_1⟩) (y ⟨c, y_1⟩) ≤ 0
    have := qf_psd (fa11 hF t ht _ (am_lt c.2)) (z c)
    --> this : 0 ≤ qf (nh (am ↑c)) (z ↑c) fun i j => -pQp t (am ↑c) i j - dl i j
    have d : qf (nh (am c)) (z c) dl = ∑ h, ri (y ⟨c, h⟩) (y ⟨c, h⟩) := by simp [qf, dl, sum_range, Fin.val_inj, z]
    rw [qf_sub, d] at this; simp only [qf, neg_mul, sum_neg_distrib] at this ⊢; /-> this : 0 ≤ -∑ x ∈ range (nh (am ↑c)), ∑ x_1 ∈ range (nh (am ↑c)), pQp t (am ↑c) x x_1 * ri (z (↑c) x) (z (↑c) x_1) - ∑ h, ri (y ⟨c, h⟩) (y ⟨c, h⟩)  ⊢ ∑ i ∈ range (nh (am ↑c)), ∑ j ∈ range (nh (am ↑c)), pQp t (am ↑c) i j * ri (z (↑c) i) (z (↑c) j) + ∑ y_1, ri (y ⟨c, y_1⟩) (y ⟨c, y_1⟩) ≤ 0 -/ linarith
  have inj : Function.Injective (l ∘ₗ T) := (injective_iff_map_eq_zero _).2 fun y h => funext fun i => by
    --> y : (c : Fin 13) × Fin (nh (am ↑c)) → ℂ;  h : (l ∘ₗ T) y = 0;  i : (c : Fin 13) × Fin (nh (am ↑c))
    --> ⊢ y i = 0 i
    have := single_le_sum (fun i _ => ri_nn (y i)) (mem_univ i)
    --> this : ri (y i) (y i) ≤ ∑ x, ri (y x) (y x)
    rw [ri_eq] at this
    --> this : (y i).re * (y i).re + (y i).im * (y i).im ≤ ∑ x, ri (y x) (y x)
    exact Complex.normSq_eq_zero.1 (le_antisymm (by rw [Complex.normSq_apply]; linarith [neg y, pos (T y) h]) (Complex.normSq_nonneg _))
  obtain ⟨y, hy⟩ := (LinearMap.injective_iff_surjective_of_finrank_eq_finrank (by
    --> ⊢ Module.finrank ℂ ((c : Fin 13) × Fin (nh (am ↑c)) → ℂ) = Module.finrank ℂ ((n : Fin 6) × Fin (↑n + 1) × Fin (↑n + 1) → ℂ)
    simp only [Module.finrank_fintype_fun_eq_card, Fintype.card_sigma, Fintype.card_prod, Fintype.card_fin]
    --> ⊢ ∑ x, nh (am ↑x) = ∑ x, (↑x + 1) * (↑x + 1)
    rw [← sum_range fun c => nh (am c), fa10 hF]; rfl)).1 inj (l f)
  --> y : (c : Fin 13) × Fin (nh (am ↑c)) → ℂ;  hy : (l ∘ₗ T) y = l f
  have p := pos (f - T y) (by rw [map_sub, ← hy]; /-> ⊢ (l ∘ₗ T) y - l (T y) = 0 -/ simp)
  --> p : 0 ≤ (((QQ t) (f - T y)) (f - T y)).re
  simp only [map_sub, LinearMap.sub_apply, Complex.sub_re] at p
  --> p : 0 ≤ (((QQ t) f) f).re - (((QQ t) (T y)) f).re - ((((QQ t) f) (T y)).re - (((QQ t) (T y)) (T y)).re)
  have a : (QQ t (T y) f).re = ∑ i, ri (y i) (QQ t (PH t i.1 i.2) f) := by simp [T, Fintype.linearCombination_apply, ri]
  have r (a b) : 0 ≤ ri a a + 2 * ri a b + ri b b := by have := ri_nn (a+b); simp [ri_eq] at *; linarith
  have b := sum_nonneg (s := univ) fun i _ => r (y i) (QQ t (PH t i.1 i.2) f)
  --> b : 0 ≤ ∑ i, (ri (y i) (y i) + 2 * ri (y i) (((QQ t) (PH t ↑i.fst ↑i.snd)) f) + ri (((QQ t) (PH t ↑i.fst ↑i.snd)) f) (((QQ t) (PH t ↑i.fst ↑i.snd)) f))
  simp only [sum_add_distrib, ← mul_sum] at b
  --> b : 0 ≤ ∑ x, ri (y x) (y x) + 2 * ∑ i, … + ∑ x, ri (((QQ t) (PH t ↑x.fst ↑x.snd)) f) (((QQ t) (PH t ↑x.fst ↑x.snd)) f)
  simp only [sum_range]; rw [← Fintype.sum_sigma']; /-> ⊢ 0 ≤ (((QQ t) f) f).re + ∑ x, ri (((QQ t) (PH t ↑x.fst ↑x.snd)) f) (((QQ t) (PH t ↑x.fst ↑x.snd)) f) -/ linarith [neg y, QQ_sym t f (T y)]
lemma half (hF : Facts) {t} (ht : t < 2) (f) (z : ℕ → ℕ → ℂ) (hz : ∀ c, ∀ h < nh (am c), z c (nb (am c) + t*nh (am c) + h) = QQ t (PH t c h) f) :
    2 * (Ov (cl 13 (fun c => nr (am c)) z fun c i => SS t c i + Aop (UU t c i)) f).re - ∑ c ∈ range 13, qf (nr (am c)) (z c) (loss t (am c)) ≤ (Ov (Aop f) f).re - 11 * (F1 0 (ax (zc t)) f f).re := by
  let n := fun c => nr (am c)
  have g1 : BG (QQ t) 13 (fun c => nh (am c)) n (PH t) (UU t) fun c => pQu t (am c) := (bQ t).lin (by tb pQu pQu1)
  have g2 : BG (QQ t) 13 n n (UU t) (UU t) fun c => uQu t (am c) := (bQ t).lin (by tb uQu uQu1)
  have g3 : BG _ 13 n n (UU t) (UU t) fun c => uWu t (am c) := (bW t).lin (by tb uWu uWu1)
  --> g3 : BG (F1 0 (ax (zc t))) 13 n n (UU t) (UU t) fun c => uWu t (am c)
  have g4 : BG _ 13 n n (SS t) (UU t) fun c => sSu t (am c) := (bS t).lin (by tb sSu sSu1)
  --> g4 : BG Ov 13 n n (SS t) (UU t) fun c => sSu t (am c)
  have g5 : BG _ 13 n n (SS t) (SS t) fun c => sRs t (am c) := (bR t).lin (by tb sRs sRs1)
  --> g5 : BG (F1 2 (ax (zc t))) 13 n n (SS t) (SS t) fun c => sRs t (am c)
  have a2 := g2.q z; have a3 := g3.q z; have a4 := g4.q z; have a5 := g5.q z
  --> a2 : (((QQ t) (cl 13 n z (UU t))) (cl 13 n z (UU t))).re = ∑ c ∈ range 13, qf (n c) (z c) (uQu t (am c))
  --> a3 : (((F1 0 (ax (zc t))) (cl 13 n z (UU t))) (cl 13 n z (UU t))).re = ∑ c ∈ range 13, qf (n c) (z c) (uWu t (am c))
  --> a4 : ((Ov (cl 13 n z (SS t))) (cl 13 n z (UU t))).re = ∑ c ∈ range 13, qf (n c) (z c) (sSu t (am c))
  --> a5 : (((F1 2 (ax (zc t))) (cl 13 n z (SS t))) (cl 13 n z (SS t))).re = ∑ c ∈ range 13, qf (n c) (z c) (sRs t (am c))
  have L := leh hF ht (f - cl 13 n z (UU t))
  --> L : 0 ≤ (((QQ t) (f - cl 13 n z (UU t))) (f - cl 13 n z (UU t))).re + ∑ c ∈ range 13, ∑ h ∈ range (nh (am c)), ri (((QQ t) (PH t c h)) (f - cl 13 n z (UU t))) (((QQ t) (PH t c h)) (f - cl 13 n z (UU t)))
  have e (c) (hc : c < 13) (h) (hh : h < nh (am c)) : QQ t (PH t c h) (f - cl 13 n z (UU t)) = lin (n c) (rr t (am c) h) (z c) := by
    have : nb (am c) + t*nh (am c) + h < n c := by simp only [n, nr]; /-> ⊢ nb (am c) + t * nh (am c) + h < nb (am c) + 2 * nh (am c) -/ nlinarith
    rw [map_sub, g1.r z hc hh, ← hz c h hh]; /-> ⊢ z c (nb (am c) + t * nh (am c) + h) - lin (n c) (pQu t (am c) h) (z c) = lin (n c) (rr t (am c) h) (z c) -/ simp [lin, rr, sub_mul, dl, apply_ite Complex.ofReal, this]
  rw [sc fun c hc => sc fun h hh => congrArg (fun a => ri a a) (e c hc h hh)] at L
  --> L : 0 ≤ … + ∑ i ∈ range 13, ∑ i_1 ∈ range (nh (am i)), ri (lin (n i) (rr t (am i) i_1) (z i)) (lin (n i) (rr t (am i) i_1) (z i))
  have s : (cl 13 n z fun c i => SS t c i + Aop (UU t c i)) = cl 13 n z (SS t) + Aop (cl 13 n z (UU t)) := by simp [cl, sum_add_distrib]
  rw [s]; generalize cl 13 n z (UU t) = u at *; generalize cl 13 n z (SS t) = v at *
  --> u : S1;  a2 : (((QQ t) u) u).re = ∑ c ∈ range 13, qf (n c) (z c) (uQu t (am c))
  --> a3 : (((F1 0 (ax (zc t))) u) u).re = ∑ c ∈ range 13, qf (n c) (z c) (uWu t (am c))
  --> L : 0 ≤ (((QQ t) (f - u)) (f - u)).re + …
  --> e : ∀ c < 13, ∀ h < nh (am c), ((QQ t) (PH t c h)) (f - u) = lin (n c) (rr t (am c) h) (z c);  v : S1
  --> a5 : (((F1 2 (ax (zc t))) v) v).re = ∑ c ∈ range 13, qf (n c) (z c) (sRs t (am c))
  --> a4 : ((Ov v) u).re = ∑ c ∈ range 13, qf (n c) (z c) (sSu t (am c))
  --> s : (cl 13 n z fun c i => SS t c i + Aop (UU t c i)) = v + Aop u
  --> ⊢ 2 * ((Ov (v + Aop u)) f).re - … ≤ …
  have D := F1_dual (ax (zc t)) v (((4.4:ℝ):ℂ) • f - ((15.4:ℝ):ℂ) • u)
  --> D : 2 * ((Ov v) (↑4.4 • f - ↑15.4 • u)).re - (((F1 2 (ax (zc t))) v) v).re ≤ (((F1 0 (ax (zc t))) (↑4.4 • f - ↑15.4 • u)) (↑4.4 • f - ↑15.4 • u)).re
  have s1 := QQ_sym t f u; have s2 := congrArg Complex.re (F1_sym 0 (ax (zc t)) f u)
  --> s1 : (((QQ t) f) u).re = (((QQ t) u) f).re
  --> s2 : ((starRingEnd ℂ) (((F1 0 (ax (zc t))) f) u)).re = (((F1 0 (ax (zc t))) u) f).re
  unfold loss; simp only [qf_add, qf_mul, qf_sum, sum_add_distrib, ← mul_sum, map_add, LinearMap.add_apply, Complex.add_re]; simp only [qf_one]
  --> ⊢ 2 * (((Ov v) f).re + ((Ov (Aop u)) f).re) - (∑ x ∈ range 13, qf (nr (am x)) (z x) (uQu t (am x)) + ∑ x ∈ range 13, ∑ x_1 ∈ range (nh (am x)), ri (lin (nr (am x)) (rr t (am x) x_1) (z x)) (lin (nr (am x)) (rr t (am x) x_1) (z x)) + 53.9 * ∑ i ∈ range 13, qf (nr (am i)) (z i) (uWu t (am i)) + 7 * ∑ i ∈ range 13, qf (nr (am i)) (z i) (sSu t (am i)) + 5 / 22 * ∑ i ∈ range 13, qf (nr (am i)) (z i) (sRs t (am i))) ≤ …
  simp only [map_sub, map_smulₛₗ, LinearMap.sub_apply, LinearMap.smul_apply, Complex.conj_ofReal, RingHom.id_apply, smul_eq_mul, Complex.sub_re, Complex.re_ofReal_mul, QQ_ap, Complex.conj_re, n] at L D s1 s2 a2 a3 a4 a5
  --> s2 : (((F1 0 (ax (zc t))) f) u).re = (((F1 0 (ax (zc t))) u) f).re
  --> L : 0 ≤ ((Ov (Aop f)) f).re - 15.4 * (((F1 0 (ax (zc t))) f) f).re - (((Ov (Aop u)) f).re - 15.4 * (((F1 0 (ax (zc t))) u) f).re) - (((Ov (Aop f)) u).re - 15.4 * (((F1 0 (ax (zc t))) f) u).re - (((Ov (Aop u)) u).re - 15.4 * (((F1 0 (ax (zc t))) u) u).re)) + ∑ x ∈ range 13, ∑ x_1 ∈ range (nh (am x)), ri (lin (nr (am x)) (rr t (am x) x_1) (z x)) (lin (nr (am x)) (rr t (am x) x_1) (z x))
  --> D : 2 * (4.4 * ((Ov v) f).re - 15.4 * ((Ov v) u).re) - (((F1 2 (ax (zc t))) v) v).re ≤ 4.4 * (4.4 * (((F1 0 (ax (zc t))) f) f).re - 15.4 * (((F1 0 (ax (zc t))) u) f).re) - 15.4 * (4.4 * (((F1 0 (ax (zc t))) f) u).re - 15.4 * (((F1 0 (ax (zc t))) u) u).re)
  --> s1 : ((Ov (Aop f)) u).re - 15.4 * (((F1 0 (ax (zc t))) f) u).re = ((Ov (Aop u)) f).re - 15.4 * (((F1 0 (ax (zc t))) u) f).re
  --> a2 : ((Ov (Aop u)) u).re - 15.4 * (((F1 0 (ax (zc t))) u) u).re = ∑ x ∈ range 13, qf (nr (am x)) (z x) (uQu t (am x))
  --> a3 : (((F1 0 (ax (zc t))) u) u).re = ∑ x ∈ range 13, qf (nr (am x)) (z x) (uWu t (am x))
  --> a4 : ((Ov v) u).re = ∑ x ∈ range 13, qf (nr (am x)) (z x) (sSu t (am x))
  --> a5 : (((F1 2 (ax (zc t))) v) v).re = ∑ x ∈ range 13, qf (nr (am x)) (z x) (sRs t (am x))
  linarith
theorem one_el (hF : Facts) (f : S1) : qf (tot 3) (fun p => Ov (ob 1 p) f) hO + ∑ j ∈ range 6, ∑ c ∈ range 13, ∑ s ∈ range (nb (am c)), ri (Ov (uA j c s) f) (Ov (uA j c s) f)
    ≤ (Ov (Aop f) f).re - 7 * (F1 0 (ax (zc 0)) f f).re - 4 * (F1 0 (ax (zc 1)) f f).re := by
  let x (c i) := Ov (gB 1 c i) f
  obtain ⟨z, zx, hz⟩ : ∃ z : ℕ → ℕ → ℂ, (∀ c, ∀ i < nb (am c), z c i = x c i) ∧ ∀ t < 2, ∀ c, ∀ h < nh (am c), z c (nb (am c) + t*nh (am c) + h) = QQ t (PH t c h) f := by
    refine ⟨fun c i => if i < nb (am c) then x c i else if i < nb (am c) + nh (am c) then QQ 0 (PH 0 c (i-nb (am c))) f else QQ 1 (PH 1 c (i-(nb (am c)+nh (am c)))) f, fun c i h => if_pos h, fun t ht c h hh => ?_⟩
    --> t : ℕ;  ht : t < 2;  c h : ℕ;  hh : h < nh (am c)
    --> ⊢ (fun c i => if i < nb (am c) then x c i else if i < nb (am c) + nh (am c) then ((QQ 0) (PH 0 c (i - nb (am c)))) f else ((QQ 1) (PH 1 c (i - (nb (am c) + nh (am c))))) f) c (nb (am c) + t * nh (am c) + h) = ((QQ t) (PH t c h)) f
    simp only; rw [if_neg (by omega)]; /-> ⊢ (if nb (am c) + t * nh (am c) + h < nb (am c) + nh (am c) then ((QQ 0) (PH 0 c (nb (am c) + t * nh (am c) + h - nb (am c)))) f else ((QQ 1) (PH 1 c (nb (am c) + t * nh (am c) + h - (nb (am c) + nh (am c))))) f) = ((QQ t) (PH t c h)) f -/ interval_cases t <;> simp [hh]
  have a := half hF (t := 0) (by simp) f z (hz 0 (by simp)); have b := half hF (t := 1) (by simp) f z (hz 1 (by simp))
  --> a : 2 * ((Ov (cl 13 (fun c => nr (am c)) z fun c i => SS 0 c i + Aop (UU 0 c i))) f).re - ∑ c ∈ range 13, qf (nr (am c)) (z c) (loss 0 (am c)) ≤ ((Ov (Aop f)) f).re - 11 * (((F1 0 (ax (zc 0))) f) f).re
  --> b : 2 * ((Ov (cl 13 (fun c => nr (am c)) z fun c i => SS 1 c i + Aop (UU 1 c i))) f).re - ∑ c ∈ range 13, qf (nr (am c)) (z c) (loss 1 (am c)) ≤ ((Ov (Aop f)) f).re - 11 * (((F1 0 (ax (zc 1))) f) f).re
  have le (c) : nb (am c) ≤ nr (am c) := Nat.le_add_right ..
  have S (t c i) (hc : c < 13) : SS t c i + Aop (UU t c i) = ((if t = 0 then 11/7 else -11/4 : ℝ) : ℂ) • lin (2*nf (am c)) (sd (am c) i) (DD c) + lin (nb (am c)) (hx (am c) i) (gB 1 c) := by
    have h := (fa9 hF _ (am_lt hc)).2
    --> h : nb (am c) ≤ nf (am c)
    simp only [SS, UU, lin, ss]; generalize (if t = 0 then 11/7 else -11/4 : ℝ) = k
    --> k : ℝ
    --> ⊢ ∑ k_1 ∈ range (2 * nf (am c)), ↑((k * sd (am c) i k_1 + if k_1 < nb (am c) then hx (am c) i k_1 else 0) - if k_1 < nf (am c) then 0 else uu t (am c) i (k_1 - nf (am c))) • DD c k_1 + Aop (∑ k ∈ range (nf (am c)), ↑(uu t (am c) i k) • gB 1 c k) = ↑k • ∑ k ∈ range (2 * nf (am c)), ↑(sd (am c) i k) • DD c k + ∑ k ∈ range (nb (am c)), ↑(hx (am c) i k) • gB 1 c k
    simp only [Complex.ofReal_sub, Complex.ofReal_add, Complex.ofReal_mul, sub_smul, add_smul, mul_smul, sum_sub_distrib, sum_add_distrib, smul_sum, apply_ite Complex.ofReal, ite_smul, Complex.ofReal_zero, zero_smul, map_sum, map_smul]
    --> ⊢ ((∑ x ∈ range (2 * nf (am c)), ↑k • ↑(sd (am c) i x) • DD c x + ∑ x ∈ range (2 * nf (am c)), if x < nb (am c) then ↑(hx (am c) i x) • DD c x else 0) - ∑ x ∈ range (2 * nf (am c)), if x < nf (am c) then 0 else ↑(uu t (am c) i (x - nf (am c))) • DD c x) + ∑ x ∈ range (nf (am c)), ↑(uu t (am c) i x) • Aop (gB 1 c x) = ∑ x ∈ range (2 * nf (am c)), ↑k • ↑(sd (am c) i x) • DD c x + …
    rw [sub_add_eq_add_sub, sub_eq_iff_eq_add, sum_lt (by omega)]; congr 1
    --> ⊢ … + ∑ i_1 ∈ range (nb (am c)), ↑(hx (am c) i i_1) • DD c i_1 = …
    · congr 1; /-> ⊢ ∑ i_1 ∈ range (nb (am c)), ↑(hx (am c) i i_1) • DD c i_1 = ∑ k ∈ range (nb (am c)), ↑(hx (am c) i k) • gB 1 c k -/ exact sc fun k hk => by rw [DD0 (by omega)]
    --> ⊢ … = ∑ x ∈ range (2 * nf (am c)), if x < nf (am c) then 0 else ↑(uu t (am c) i (x - nf (am c))) • DD c x
    · symm; rw [two_mul, sum_range_add, sum_eq_zero fun k hk => if_pos (mem_range.1 hk), zero_add]
      --> ⊢ (∑ x ∈ range (nf (am c)), if nf (am c) + x < nf (am c) then 0 else ↑(uu t (am c) i (nf (am c) + x - nf (am c))) • DD c (nf (am c) + x)) = …
      exact sc fun k hk => by rw [if_neg (by omega), DD1 hk, Nat.add_sub_cancel_left]
  have e1 : 7/11 * (Ov (cl 13 (fun c => nr (am c)) z fun c i => SS 0 c i + Aop (UU 0 c i)) f).re + 4/11 * (Ov (cl 13 (fun c => nr (am c)) z fun c i => SS 1 c i + Aop (UU 1 c i)) f).re
      = ∑ c ∈ range 13, qf (nr (am c)) (z c) fun i j => if j < nb (am c) then hx (am c) i j else 0 := by
    simp only [cl_l, mul_sum, ← sum_add_distrib]; refine sc fun c hc => sc fun i _ => ?_
    --> c : ℕ;  hc : c < 13;  i : ℕ;  x✝ : i < nr (am c)
    --> ⊢ 7 / 11 * ri (z c i) ((Ov (SS 0 c i + Aop (UU 0 c i))) f) + 4 / 11 * ri (z c i) ((Ov (SS 1 c i + Aop (UU 1 c i))) f) = ∑ j ∈ range (nr (am c)), (fun i j => …) i j * ri (z c i) (z c j)
    simp only [ite_mul, zero_mul]; rw [sum_lt (le c), ← ri_lin, S _ _ _ hc, S _ _ _ hc]
    --> ⊢ 7 / 11 * ri (z c i) ((Ov (↑(if 0 = 0 then 11 / 7 else -11 / 4) • lin (2 * nf (am c)) (sd (am c) i) (DD c) + lin (nb (am c)) (hx (am c) i) (gB 1 c))) f) + 4 / 11 * ri (z c i) ((Ov (↑(if 1 = 0 then 11 / 7 else -11 / 4) • lin (2 * nf (am c)) (sd (am c) i) (DD c) + lin (nb (am c)) (hx (am c) i) (gB 1 c))) f) = ri (z c i) (lin (nb (am c)) (hx (am c) i) (z c))
    have : lin (nb (am c)) (hx (am c) i) (z c) = Ov (lin (nb (am c)) (hx (am c) i) (gB 1 c)) f := by rw [lin_l']; /-> ⊢ lin (nb (am c)) (hx (am c) i) (z c) = ∑ k ∈ range (nb (am c)), ↑(hx (am c) i k) * (Ov (gB 1 c k)) f -/ exact sc fun k hk => by rw [zx c k hk]; /-> k : ℕ;  hk : k < nb (am c)  ⊢ ↑(hx (am c) i k) • x c k = ↑(hx (am c) i k) * (Ov (gB 1 c k)) f -/ rfl
    rw [this]; simp only [map_add, map_smulₛₗ, Complex.conj_ofReal]; simp [ri_eq]; ring
  have e2 (c) (hc : c < 13) : (qf (nr (am c)) (z c) fun i j => if i < nb (am c) ∧ j < nb (am c) then Ht (am c) i j else 0) =
      qf (cn 3 (am c)) (fun p => Ov (oc 1 c p) f) (hP (am c)) + ∑ j ∈ range 6, ∑ s ∈ range (nb (am c)), ri (Ov (uA j c s) f) (Ov (uA j c s) f) := by
    trans qf (nb (am c)) (x c) (Ht (am c))
    --> ⊢ … = qf (nb (am c)) (x c) (Ht (am c))
    · simp only [qf, ite_and, ite_mul, zero_mul, sum_ite_irrel, sum_const_zero, sum_lt (le c)]
      --> ⊢ ∑ i ∈ range (nb (am c)), ∑ i_1 ∈ range (nb (am c)), Ht (am c) i i_1 * ri (z c i) (z c i_1) = ∑ i ∈ range (nb (am c)), ∑ j ∈ range (nb (am c)), Ht (am c) i j * ri (x c i) (x c j)
      exact sc fun i a => sc fun j b => by rw [zx c i a, zx c j b]
    --> ⊢ qf (nb (am c)) (x c) (Ht (am c)) = …
    unfold Ht; rw [qf_add, qf_lin]; congr 1
    --> ⊢ qf (cn 3 (am c)) (fun p => lin (nb (am c)) (co 1 (am c) p) (x c)) (hP (am c)) = …
    · congr 1; ext p; rw [oc, lin_l', ← sum_lt (fa9 hF _ (am_lt hc)).1]; refine sc fun k _ => ?_
      --> p k : ℕ;  x✝ : k < nb (am c)
      --> ⊢ ↑(co 1 (am c) p k) • x c k = if k < cn 1 (am c) then ↑(co 1 (am c) p k) * (Ov (gB 1 c k)) f else 0
      split_ifs with h; rfl; /-> h : ¬k < cn 1 (am c)  ⊢ ↑(co 1 (am c) p k) • x c k = 0 -/ simp [co, h]
    --> ⊢ (qf (nb (am c)) (x c) fun i j => ∑ v ∈ range 6, ∑ s ∈ range (nb (am c)), ua v (am c) s i * ua v (am c) s j) = …
    · simp only [qf_sum, qf_one, uA, lin_l']; /-> ⊢ ∑ x_1 ∈ range 6, ∑ x_2 ∈ range (nb (am c)), ri (lin (nb (am c)) (ua x_1 (am c) x_2) (x c)) (lin (nb (am c)) (ua x_1 (am c) x_2) (x c)) = ∑ x ∈ range 6, ∑ x_1 ∈ range (nb (am c)), ri (∑ k ∈ range (nb (am c)), ↑(ua x (am c) x_1 k) * (Ov (gB 1 c k)) f) (∑ k ∈ range (nb (am c)), ↑(ua x (am c) x_1 k) * (Ov (gB 1 c k)) f) -/ rfl
  have e3 : qf (tot 3) (fun p => Ov (ob 1 p) f) hO = ∑ c ∈ range 13, qf (cn 3 (am c)) (fun p => Ov (oc 1 c p) f) (hP (am c)) := by
    have h := fa1 hF 3 (by simp)
    --> h : ∀ c < 13, ∀ k < cn 3 (am c), ch 3 (fo 3 c + k) = c ∧ lo 3 (fo 3 c + k) = k ∧ fo 3 c + k < tot 3
    rw [qf, blk _ 13 (fun c => cn 3 (am c)) (ch 3) (lo 3) (fun c k => fo 3 c + k) (by simpa using fa0 hF 3 (by simp)) (by simpa using h) _ _ fun i j h _ _ => by simp [hO, h]]
    --> ⊢ (∑ c ∈ range 13, qf (cn 3 (am c)) (fun l => (Ov (ob 1 (fo 3 c + l))) f) fun l m => hO (fo 3 c + l) (fo 3 c + m)) = …
    exact sc fun c hc => sc fun i hi => sc fun j hj => by simp [hO, ob, h c hc i hi, h c hc j hj]
  have p := sum_nonneg fun c (hc : c ∈ range 13) => qf_psd (fa12 hF _ (am_lt (mem_range.1 hc))) (z c)
  --> p : 0 ≤ ∑ i ∈ range 13, qf (nr (am i)) (z i) fun i_1 j => (2 * if j < nb (am i) then hx (am i) i_1 j else 0) - 7 / 11 * loss 0 (am i) i_1 j - 4 / 11 * loss 1 (am i) i_1 j - if i_1 < nb (am i) ∧ j < nb (am i) then Ht (am i) i_1 j else 0
  simp only [qf_sub, qf_mul, sum_sub_distrib, ← mul_sum] at p
  --> p : 0 ≤ (2 * ∑ i ∈ range 13, qf (nr (am i)) (z i) fun i_1 j => …) - 7 / 11 * ∑ i ∈ range 13, qf (nr (am i)) (z i) (loss 0 (am i)) - 4 / 11 * ∑ i ∈ range 13, qf (nr (am i)) (z i) (loss 1 (am i)) - ∑ x ∈ range 13, qf (nr (am x)) (z x) fun i j => if i < nb (am x) ∧ j < nb (am x) then Ht (am x) i j else 0
  rw [sc e2, sum_add_distrib] at p; rw [sum_comm]; /-> p : 0 ≤ … - (∑ x ∈ range 13, qf (cn 3 (am x)) (fun p => (Ov (oc 1 x p)) f) (hP (am x)) + ∑ x ∈ range 13, ∑ j ∈ range 6, ∑ s ∈ range (nb (am x)), ri ((Ov (uA j x s)) f) ((Ov (uA j x s)) f))  ⊢ … + ∑ y ∈ range 13, ∑ x ∈ range 6, ∑ s ∈ range (nb (am y)), ri ((Ov (uA x y s)) f) ((Ov (uA x y s)) f) ≤ … -/ linarith
lemma am_r {c} (h : c < 13) : am (12-c) = am c := by unfold am; omega
lemma pen_eq (hF : Facts) (j) : pen j = ∑ c ∈ range 13, ∑ s ∈ range (nb (am c)), (Ov (uB j c s) (uB j c s)).re := by
  refine sc fun c hc => sc fun s _ => ?_
  --> c : ℕ;  hc : c < 13;  s : ℕ;  x✝ : s < nb (am c)
  --> ⊢ ∑ a ∈ range (nb (am c)), ub j (am c) s a * ∑ b ∈ range (nb (am c)), ub j (am c) s b * G2 1 0 (am c) a b = ((Ov (uB j c s)) (uB j c s)).re
  have h := (fa9 hF _ (am_lt hc)).2
  --> h : nb (am c) ≤ nf (am c)
  rw [uB, lin_lr Ov (G := G2 1 0 (am c)), Complex.ofReal_re]
  --> ⊢ ∀ k < nb (am c), ∀ l < nb (am c), (Ov (gB 1 (12 - c) k)) (gB 1 (12 - c) l) = ↑(G2 1 0 (am c) k l)
  intro k hk l hl
  --> k : ℕ;  hk : k < nb (am c);  l : ℕ;  hl : l < nb (am c)
  rw [← DD0 (k := k) (by rw [am_r hc]; omega), bS 0 _ (by omega) _ (by omega)] <;> simp [am_r hc] <;> omega
end

section
open Numerics
def Fs (m a b : ℕ) : S2 := tn (gB 1 (6+m) a) (gB 1 (6-m) b) + tn (gB 1 (6-m) b) (gB 1 (6+m) a) + (tn (gB 1 (6-m) a) (gB 1 (6+m) b) + tn (gB 1 (6+m) b) (gB 1 (6-m) a))
lemma amp (m) : am (6+m) = m := by unfold am; /-> ⊢ 6 + m - 6 + (6 - (6 + m)) = m -/ omega
lemma amm {m} (h : m < 7) : am (6-m) = m := by unfold am; /-> ⊢ 6 - m - 6 + (6 - (6 - m)) = m -/ omega
lemma Fs_r {n} (hn : n < 7) (c d a b e f) : F2 2 (tn (gB 1 c a) (gB 1 d b)) (Fs n e f) = (if c+d = 12 then rb (am c) a b n e f else 0 : ℝ) := by
  have E := e4_eq (s := 1) (by simp); simp only [mul_one] at E
  --> E : ∀ (a i b j c k d l : ℕ), ((F2 2) ((tn (gB 1 a i)) (gB 1 b j))) ((tn (gB 1 c k)) (gB 1 d l)) = ↑(if a + b = c + d then e4 1 0 a i b j c k d l else 0)
  simp only [Fs, map_add, E, show 6+n+(6-n) = 12 by omega, show 6-n+(6+n) = 12 by omega, ← Complex.ofReal_add]; congr 1
  --> ⊢ ((if c + d = 12 then e4 1 0 c a d b (6 + n) e (6 - n) f else 0) + if c + d = 12 then e4 1 0 c a d b (6 - n) f (6 + n) e else 0) + ((if c + d = 12 then e4 1 0 c a d b (6 - n) e (6 + n) f else 0) + if c + d = 12 then e4 1 0 c a d b (6 + n) f (6 - n) e else 0) = if c + d = 12 then rb (am c) a b n e f else 0
  split_ifs with h; swap; /-> h : ¬c + d = 12  ⊢ 0 + 0 + (0 + 0) = 0 -/ simp
  --> h : c + d = 12
  --> ⊢ e4 1 0 c a d b (6 + n) e (6 - n) f + e4 1 0 c a d b (6 - n) f (6 + n) e + (e4 1 0 c a d b (6 - n) e (6 + n) f + e4 1 0 c a d b (6 + n) f (6 - n) e) = rb (am c) a b n e f
  have r1 (a b P Q D) : eR 2 a b b a P Q D = eR 2 b a a b P Q D := by simp only [eR, add_comm a b, mul_comm (cF _ a b _)]
  have s (m) (h : m < 7) : 6-(6-m) = m ∧ 6-m-6 = 0 ∧ 6-(6+m) = 0 := by omega
  obtain ⟨m, hm, ⟨rfl, rfl⟩|⟨rfl, rfl⟩⟩ : ∃ m < 7, (c = 6+m ∧ d = 6-m) ∨ (c = 6-m ∧ d = 6+m) := ⟨am c, by unfold am; /-> ⊢ c - 6 + (6 - c) < 7 ∧ (c = 6 + (c - 6 + (6 - c)) ∧ d = 6 - (c - 6 + (6 - c)) ∨ c = 6 - (c - 6 + (6 - c)) ∧ d = 6 + (c - 6 + (6 - c))) -/ omega⟩
  --> ⊢ e4 1 0 (6 + m) a (6 - m) b (6 + n) e (6 - n) f + e4 1 0 (6 + m) a (6 - m) b (6 - n) f (6 + n) e + (e4 1 0 (6 + m) a (6 - m) b (6 - n) e (6 + n) f + e4 1 0 (6 + m) a (6 - m) b (6 + n) f (6 - n) e) = rb (am (6 + m)) a b n e f
  all_goals simp only [rb, e4, amp, amm hm, amm hn, s m hm, s n hn, Nat.add_sub_cancel_left, zero_add, add_zero, mul_one, er_eq (.inr rfl), one_ne_zero, if_true, if_false, add_comm n m, r1 n m, r1 (m+n) 0]; ring
lemma Fs_s (m a b) : Fs m a b = Fs m b a := by unfold Fs; /-> ⊢ (tn (gB 1 (6 + m) a)) (gB 1 (6 - m) b) + (tn (gB 1 (6 - m) b)) (gB 1 (6 + m) a) + ((tn (gB 1 (6 - m) a)) (gB 1 (6 + m) b) + (tn (gB 1 (6 + m) b)) (gB 1 (6 - m) a)) = (tn (gB 1 (6 + m) b)) (gB 1 (6 - m) a) + (tn (gB 1 (6 - m) a)) (gB 1 (6 + m) b) + ((tn (gB 1 (6 - m) b)) (gB 1 (6 + m) a) + (tn (gB 1 (6 + m) a)) (gB 1 (6 - m) b)) -/ abel
lemma rb_s {m n} (hm : m < 7) (hn : n < 7) (a b e f) : rb m b a n e f = rb m a b n e f := by
  have : F2 2 (tn (gB 1 (6+m) b) (gB 1 (6-m) a)) (Fs n e f) = F2 2 (tn (gB 1 (6-m) a) (gB 1 (6+m) b)) (Fs n e f) := by
    simp only [Fs, map_add, F2_swap 2 (gB 1 (6+m) b)]; ring
  rw [Fs_r hn, Fs_r hn, if_pos (by omega), if_pos (by omega), amp, amm hm] at this; /-> this : ↑(rb m b a n e f) = ↑(rb m a b n e f) -/ exact_mod_cast this
lemma Fs_Fs {m n} (hm : m < 7) (hn : n < 7) (a b e f) : F2 2 (Fs m a b) (Fs n e f) = (4 * rb m a b n e f : ℝ) := by
  rw [Fs]; simp only [map_add, LinearMap.add_apply, Fs_r hn, show 6+m+(6-m) = 12 by omega, show 6-m+(6+m) = 12 by omega, if_true, amp, amm hm, rb_s hm hn a b]; push_cast; /-> ⊢ ↑(rb m a b n e f) + ↑(rb m a b n e f) + (↑(rb m a b n e f) + ↑(rb m a b n e f)) = 4 * ↑(rb m a b n e f) -/ ring
def Fq (k : ℕ) := Fs (km k) (ka k) (kb k)
section
variable (hF : Facts)
include hF
lemma Fq_ki {m a b} (hm : m < 7) (ha : a < nb m) (hb : b < nb m) : Fq (ki m a b) = Fs m a b := by
  obtain ⟨_, h, k|k⟩ := fa14 hF m hm a ha b hb <;> simp only [Fq, h, k]; /-> left✝ : ki m a b < nk;  h : km (ki m a b) = m;  k : ka (ki m a b) = b ∧ kb (ki m a b) = a  ⊢ Fs m b a = Fs m a b -/ apply Fs_s
lemma uP_eq (j) : uP j = lin nk (Uk j) Fq := by
  trans ∑ m ∈ range 7, ((if m = 0 then 0.5 else 1 : ℝ) : ℂ) • ∑ s ∈ range (nb m), ∑ a ∈ range (nb m), ∑ b ∈ range (nb m), ((ua j m s a : ℂ) * ub j m s b) • Fs m a b
  --> ⊢ uP j = ∑ m ∈ range 7, ↑(if m = 0 then 0.5 else 1) • ∑ s ∈ range (nb m), ∑ a ∈ range (nb m), ∑ b ∈ range (nb m), (↑(ua j m s a) * ↑(ub j m s b)) • Fs m a b
  · have h (f : ℕ → S2) : ∑ c ∈ range 13, f c = ∑ m ∈ range 7, ((if m = 0 then 0.5 else 1 : ℝ) : ℂ) • (f (6+m) + f (6-m)) := by
      simp only [sum_range_succ, sum_range_zero]; norm_num; /-> ⊢ f 0 + f 1 + f 2 + f 3 + f 4 + f 5 + f 6 + f 7 + f 8 + f 9 + f 10 + f 11 + f 12 = (1 / 2) • f 6 + (1 / 2) • f 6 + (f 7 + f 5) + (f 8 + f 4) + (f 9 + f 3) + (f 10 + f 2) + (f 11 + f 1) + (f 12 + f 0) -/ module
    rw [uP, h]; refine sc fun m hm => ?_
    --> m : ℕ;  hm : m < 7
    --> ⊢ ↑(if m = 0 then 0.5 else 1) • (∑ s ∈ range (nb (am (6 + m))), ((tn (uA j (6 + m) s)) (uB j (6 + m) s) + (tn (uB j (6 + m) s)) (uA j (6 + m) s)) + ∑ s ∈ range (nb (am (6 - m))), ((tn (uA j (6 - m) s)) (uB j (6 - m) s) + (tn (uB j (6 - m) s)) (uA j (6 - m) s))) = …
    congr 1; simp only [uA, uB, amp, amm hm, show 12-(6+m) = 6-m by omega, show 12-(6-m) = 6+m by omega, tn_l _ (ua _ _ _), tn_r _ (ua _ _ _)]
    simp only [tn_l, tn_r]; simp only [lin, smul_sum, Fs, smul_add, sum_add_distrib, mul_smul]
  --> ⊢ ∑ m ∈ range 7, ↑(if m = 0 then 0.5 else 1) • ∑ s ∈ range (nb m), ∑ a ∈ range (nb m), ∑ b ∈ range (nb m), (↑(ua j m s a) * ↑(ub j m s b)) • Fs m a b = lin nk (Uk j) Fq
  simp only [lin, Uk, Complex.ofReal_sum, sum_smul]; symm
  --> ⊢ ∑ x ∈ range nk, ∑ x_1 ∈ range 7, ∑ x_2 ∈ range (nb x_1), ∑ i ∈ range (nb x_1), ↑(if ki x_1 x_2 i = x then (if x_1 = 0 then 0.5 else 1) * ∑ s ∈ range (nb x_1), ua j x_1 s x_2 * ub j x_1 s i else 0) • Fq x = …
  rw [sum_comm]; refine sc fun m hm => ?_
  --> m : ℕ;  hm : m < 7
  --> ⊢ ∑ x ∈ range nk, ∑ x_1 ∈ range (nb m), ∑ i ∈ range (nb m), ↑(if ki m x_1 i = x then (if m = 0 then 0.5 else 1) * ∑ s ∈ range (nb m), ua j m s x_1 * ub j m s i else 0) • Fq x = …
  generalize (if m = 0 then 0.5 else 1 : ℝ) = w
  --> w : ℝ
  --> ⊢ ∑ x ∈ range nk, ∑ x_1 ∈ range (nb m), ∑ i ∈ range (nb m), ↑(if ki m x_1 i = x then w * … else 0) • Fq x = ↑w • …
  rw [sum_comm]; symm; rw [sum_comm, smul_sum]; refine sc fun a ha => ?_
  --> a : ℕ;  ha : a < nb m
  --> ⊢ ↑w • ∑ x ∈ range (nb m), ∑ b ∈ range (nb m), (↑(ua j m x a) * ↑(ub j m x b)) • Fs m a b = ∑ x ∈ range nk, ∑ i ∈ range (nb m), ↑(if ki m a i = x then w * ∑ s ∈ range (nb m), ua j m s a * ub j m s i else 0) • Fq x
  rw [sum_comm, smul_sum]; symm; rw [sum_comm]; refine sc fun b hb => ?_
  --> b : ℕ;  hb : b < nb m
  --> ⊢ ∑ x ∈ range nk, ↑(if ki m a b = x then w * ∑ s ∈ range (nb m), ua j m s a * ub j m s b else 0) • Fq x = ↑w • ∑ x ∈ range (nb m), …
  rw [sum_eq_single_of_mem _ (mem_range.2 (fa14 hF m hm a ha b hb).1) fun k _ h => by simp [h.symm], if_pos rfl, Fq_ki hF hm ha hb, ← sum_smul, smul_smul]; /-> ⊢ ↑(w * …) • Fs m a b = (↑w * ∑ i ∈ range (nb m), ↑(ua j m i a) * ↑(ub j m i b)) • Fs m a b -/ norm_cast
lemma Fq_u {k} (hk : k < nk) (j) : F2 2 (Fq k) (uP j) = (4 * RU k j : ℝ) := by
  rw [uP_eq hF, RU, mul_sum]; simp only [mul_left_comm (4:ℝ)]; refine lin_r _ _ _ _ fun l hl => ?_
  --> l : ℕ;  hl : l < nk  ⊢ ((F2 2) (Fq k)) (Fq l) = ↑(4 * if l ≤ k then TB k l else TB l k)
  split_ifs with h
  --> h : l ≤ k  ⊢ ((F2 2) (Fq k)) (Fq l) = ↑(4 * TB k l)
  · rw [TB, if_pos h]; /-> ⊢ ((F2 2) (Fq k)) (Fq l) = ↑(4 * rb (km k) (ka k) (kb k) (km l) (ka l) (kb l)) -/ exact Fs_Fs (fa13 hF k hk) (fa13 hF l hl) ..
  --> h : ¬l ≤ k  ⊢ ((F2 2) (Fq k)) (Fq l) = ↑(4 * TB l k)
  · rw [TB, if_pos (by omega), ← F2_sym, Fq, Fq, Fs_Fs (fa13 hF l hl) (fa13 hF k hk), Complex.conj_ofReal]
lemma uRu (i j) : F2 2 (uP i) (uP j) = URU i j := by rw [uP_eq hF i]; /-> ⊢ ((F2 2) (lin nk (Uk i) Fq)) (uP j) = ↑(URU i j) -/ exact lin_l _ _ _ _ _ fun k hk => Fq_u hF hk j
lemma pRu {p} (hp : p < tot 3) (q j) : F2 2 (tn (ob 1 p) (ob 1 q)) (uP j) = PU p q j := by
  have hm := am_lt (fa0 hF 3 (by simp) p hp).1
  --> hm : am (ch 3 p) < 7
  have e (c d a b) := lin_r nk (Uk j) Fq _ fun k hk => Fs_r (fa13 hF k hk) c d a b (ka k) (kb k)
  --> e : ∀ (c d a b : ℕ), ((F2 2) ((tn (gB 1 c a)) (gB 1 d b))) (lin nk (Uk j) Fq) = ↑(∑ k ∈ range nk, Uk j k * if c + d = 12 then rb (am c) a b (km k) (ka k) (kb k) else 0)
  rw [← uP_eq hF] at e
  --> e : ∀ (c d a b : ℕ), … (uP j) = …
  simp only [ob, oc, PU, Nat.reduceAdd]; split_ifs with h
  --> h : ch 3 p + ch 3 q = 12
  --> ⊢ ((F2 2) ((tn (lin (cn 1 (am (ch 3 p))) (co 1 (am (ch 3 p)) (lo 3 p)) (gB 1 (ch 3 p)))) (lin (cn 1 (am (ch 3 q))) (co 1 (am (ch 3 q)) (lo 3 q)) (gB 1 (ch 3 q))))) (uP j) = ↑(∑ a ∈ range (cn 1 (am (ch 3 p))), co 1 (am (ch 3 p)) (lo 3 p) a * ∑ b ∈ range (cn 1 (am (ch 3 p))), co 1 (am (ch 3 p)) (lo 3 q) b * RU (ki (am (ch 3 p)) a b) j)
  · rw [show am (ch 3 q) = am (ch 3 p) by unfold am; omega, tn_l]; refine lin_l _ _ _ _ _ fun a ha => ?_
    --> a : ℕ;  ha : a < cn 1 (am (ch 3 p))
    --> ⊢ ((F2 2) ((tn (gB 1 (ch 3 p) a)) (lin (cn 1 (am (ch 3 p))) (co 1 (am (ch 3 p)) (lo 3 q)) (gB 1 (ch 3 q))))) (uP j) = ↑(∑ b ∈ range (cn 1 (am (ch 3 p))), …)
    rw [tn_r]; refine lin_l _ _ _ _ _ fun b hb => ?_
    --> b : ℕ;  hb : b < cn 1 (am (ch 3 p))
    --> ⊢ ((F2 2) ((tn (gB 1 (ch 3 p) a)) (gB 1 (ch 3 q) b))) (uP j) = ↑(RU (ki (am (ch 3 p)) a b) j)
    have l := (fa9 hF _ hm).1
    --> l : cn 1 (am (ch 3 p)) ≤ nb (am (ch 3 p))
    have k := Fq_u hF (fa14 hF _ hm a (by omega) b (by omega)).1 j
    --> k : ((F2 2) (Fq (ki (am (ch 3 p)) a b))) (uP j) = ↑(4 * RU (ki (am (ch 3 p)) a b) j)
    rw [Fq_ki hF hm (by omega) (by omega), uP_eq hF, lin_r nk _ Fq _ fun k hk => Fs_Fs hm (fa13 hF k hk) a b (ka k) (kb k)] at k
    --> k : ↑(∑ k ∈ range nk, Uk j k * (4 * rb (am (ch 3 p)) a b (km k) (ka k) (kb k))) = ↑(4 * RU (ki (am (ch 3 p)) a b) j)
    rw [e]; simp only [Complex.ofReal_inj, mul_left_comm _ (4:ℝ), ← mul_sum, h, if_true] at k ⊢; /-> k : 4 * ∑ i ∈ range nk, Uk j i * rb (am (ch 3 p)) a b (km i) (ka i) (kb i) = 4 * RU (ki (am (ch 3 p)) a b) j  ⊢ ∑ x ∈ range nk, Uk j x * rb (am (ch 3 p)) a b (km x) (ka x) (kb x) = RU (ki (am (ch 3 p)) a b) j -/ linarith
  --> h : ¬ch 3 p + ch 3 q = 12
  --> ⊢ ((F2 2) ((tn (lin (cn 1 (am (ch 3 p))) (co 1 (am (ch 3 p)) (lo 3 p)) (gB 1 (ch 3 p)))) (lin (cn 1 (am (ch 3 q))) (co 1 (am (ch 3 q)) (lo 3 q)) (gB 1 (ch 3 q))))) (uP j) = ↑0
  · simp [tn_l, tn_r, lin_l', e, h]
theorem two_el (φ : S2) : ∑ i ∈ range (tot 3) ×ˢ range (tot 3), ∑ j ∈ range (tot 3) ×ˢ range (tot 3), (X2 i.1 i.2 j.1 j.2 + X2 i.2 i.1 j.2 j.1) * ri (F2 1 (tn (ob 1 i.1) (ob 1 i.2)) φ) (F2 1 (tn (ob 1 j.1) (ob 1 j.2)) φ)
    ≤ (F2 0 φ φ).re + ∑ j ∈ range 6, (2*pen j)⁻¹ * ri (F2 1 (uP j) φ) (F2 1 (uP j) φ) := by
  have C (p) (h : p < tot 3) := (fa0 hF 3 (by simp) p h).1
  --> C : ∀ p < tot 3, ch 3 p < 13
  have B := fa16 hF
  --> B : ∀ b < 25, ∀ k < bn b, bp b k < tot 3 ∧ bq b k < tot 3 ∧ ch 3 (bp b k) + ch 3 (bq b k) = b ∧ bi (bp b k) (bq b k) = k
  have X0 (p q r s) (hp : p < tot 3) (hq : q < tot 3) (hr : r < tot 3) (hs : s < tot 3) (h : ch 3 p + ch 3 q ≠ ch 3 r + ch 3 s) : X2 p q r s = 0 := by
    have := C p hp; have := C q hq; have := C r hr; have := C s hs
    --> this✝² : ch 3 p < 13;  this✝¹ : ch 3 q < 13;  this✝ : ch 3 r < 13;  this : ch 3 s < 13
    simp only [X2, Z, zb, if_true, one_ne_zero, OfNat.ofNat_ne_zero, if_false]; simp (disch := omega) only [if_neg]
    --> ⊢ 0 + 0 - 0 - 2 * 0 - ZD p r * dl q s + zI * (dl p r * dl q s) = 0
    by_cases e : q = s; swap; /-> e : ¬q = s -/ simp [dl, e]
    --> e : q = s
    subst e
    --> hs : q < tot 3;  h : ch 3 p + ch 3 q ≠ ch 3 r + ch 3 q;  this : ch 3 q < 13
    --> ⊢ 0 + 0 - 0 - 2 * 0 - ZD p r * dl q q + zI * (dl p r * dl q q) = 0
    have z : ZD p r = 0 := sum_eq_zero fun t _ => by unfold ZC; /-> t : ℕ;  x✝ : t ∈ range (tot 3)  ⊢ ((if ch 3 t = ch 3 p then fC t p else 0) * if ch 3 t = ch 3 r then fC t r else 0) = 0 -/ split_ifs <;> first | omega | simp
    simp [z, dl, show p ≠ r by rintro rfl; /-> hr : p < tot 3;  this : ch 3 p < 13;  h : ch 3 p + ch 3 q ≠ ch 3 p + ch 3 q;  z : ZD p p = 0  ⊢ False -/ omega]
  rw [blk _ 25 bn (fun i => ch 3 i.1 + ch 3 i.2) (fun i => bi i.1 i.2) (fun b k => (bp b k, bq b k))
    (fun i h => by simp only [mem_product, mem_range] at h; simp [fa17 hF _ h.1 _ h.2]; linarith [C _ h.1, C _ h.2]) (fun b hb k hk => by simp [B b hb k hk]) _ _
    (fun i j h a b => by simp only [mem_product, mem_range] at a b h; /-> i j : ℕ × ℕ;  h : ch 3 i.1 + ch 3 i.2 ≠ ch 3 j.1 + ch 3 j.2;  a : i.1 < tot 3 ∧ i.2 < tot 3;  b : j.1 < tot 3 ∧ j.2 < tot 3  ⊢ X2 i.1 i.2 j.1 j.2 + X2 i.2 i.1 j.2 j.1 = 0 -/ rw [X0, X0, add_zero] <;> omega)]
  --> ⊢ (∑ c ∈ range 25, qf (bn c) (fun l => ((F2 1) ((tn (ob 1 (bp c l, bq c l).1)) (ob 1 (bp c l, bq c l).2))) φ) fun l m => X2 (bp c l, bq c l).1 (bp c l, bq c l).2 (bp c m, bq c m).1 (bp c m, bq c m).2 + X2 (bp c l, bq c l).2 (bp c l, bq c l).1 (bp c m, bq c m).2 (bp c m, bq c m).1) ≤ …
  let P (b k) := tn (ob 1 (bp b k)) (ob 1 (bq b k))
  let x (b k) := F2 1 (P b k) φ
  let z (b k) := lin (bn b) (fun i => Cm (bd b) i k) (x b)
  let G (b k) := P b k + lin 6 (tu b k) uP
  let y (j) := lin (bn 12) (fun k => tt k j) (z 12)
  have g : BG (F2 2) 25 bn bn G G fun b k l => Re b k l - ∑ j ∈ range 6, 2*pen j*(tu b k j * tu b l j) := fun b hb d hd k hk l hl => by
    --> b : ℕ;  hb : b < 25;  d : ℕ;  hd : d < 25;  k : ℕ;  hk : k < bn b;  l : ℕ;  hl : l < bn d
    --> ⊢ ((F2 2) (G b k)) (G d l) = ↑(if b = d then (fun b k l => Re b k l - ∑ j ∈ range 6, 2 * pen j * (tu b k j * tu b l j)) b k l else 0)
    have u := B b hb k hk; have v := B d hd l hl
    --> u : bp b k < tot 3 ∧ bq b k < tot 3 ∧ ch 3 (bp b k) + ch 3 (bq b k) = b ∧ bi (bp b k) (bq b k) = k
    --> v : bp d l < tot 3 ∧ bq d l < tot 3 ∧ ch 3 (bp d l) + ch 3 (bq d l) = d ∧ bi (bp d l) (bq d l) = l
    have e : F2 2 (P b k) (P d l) = V4 (bp b k) (bq b k) (bp d l) (bq d l) := xV_eq hF (s := 1) (by simp) u.1 u.2.1 v.1 v.2.1
    simp only [G, map_add, LinearMap.add_apply]
    --> ⊢ ((F2 2) (P b k)) (P d l) + ((F2 2) (lin 6 (tu b k) uP)) (P d l) + (((F2 2) (P b k)) (lin 6 (tu d l) uP) + ((F2 2) (lin 6 (tu b k) uP)) (lin 6 (tu d l) uP)) = ↑(if b = d then … else 0)
    rw [e, ← F2_sym 2 (P d l), lin_r 6 _ uP (F2 2 (P b k)) fun j _ => pRu hF u.1 _ j, lin_r 6 _ uP (F2 2 (P d l)) fun j _ => pRu hF v.1 _ j,
      lin_r 6 _ uP _ fun j _ => lin_l _ 6 _ uP _ fun i _ => uRu hF i j]
    --> ⊢ ↑(V4 (bp b k) (bq b k) (bp d l) (bq d l)) + (starRingEnd ℂ) ↑(∑ k_1 ∈ range 6, tu b k k_1 * PU (bp d l) (bq d l) k_1) + (↑(∑ k_1 ∈ range 6, tu d l k_1 * PU (bp b k) (bq b k) k_1) + ↑(∑ k_1 ∈ range 6, tu d l k_1 * ∑ k_2 ∈ range 6, tu b k k_2 * URU k_2 k_1)) = …
    simp only [Complex.conj_ofReal, ← Complex.ofReal_add]; congr 1; split_ifs with h
    --> h : b = d
    --> ⊢ V4 (bp b k) (bq b k) (bp d l) (bq d l) + ∑ k_1 ∈ range 6, … + (∑ k_1 ∈ range 6, … + ∑ k_1 ∈ range 6, …) = …
    · subst h; by_cases h : b = 12 <;> simp [Re, tu, h, sum_add_distrib]; /-> hd : b < 25;  hl : l < bn b;  v : bp b l < tot 3 ∧ bq b l < tot 3 ∧ ch 3 (bp b l) + ch 3 (bq b l) = b ∧ bi (bp b l) (bq b l) = l;  e : ((F2 2) (P b k)) (P b l) = ↑(V4 (bp b k) (bq b k) (bp b l) (bq b l));  h : b = 12  ⊢ (long) -/ ring
    --> h : ¬b = d
    --> ⊢ V4 (bp b k) (bq b k) (bp d l) (bq d l) + ∑ k_1 ∈ range 6, … + (∑ k_1 ∈ range 6, … + ∑ k_1 ∈ range 6, …) = 0
    · simp only [V4, PU, u, v, h, tu]; by_cases h1 : b = 12 <;> by_cases h2 : d = 12 <;> first | omega | simp [h1, h2]
  have D := F2_dual (cl 25 bn z G) φ
  --> D : 2 * (((F2 1) (cl 25 bn z G)) φ).re - (((F2 2) (cl 25 bn z G)) (cl 25 bn z G)).re ≤ (((F2 0) φ) φ).re
  have e1 : (F2 1 (cl 25 bn z G) φ).re = ∑ b ∈ range 25, qf (bn b) (x b) (fun i => Cm (bd b) i) + ∑ j ∈ range 6, ri (y j) (F2 1 (uP j) φ) := by
    have ra (a b c) : ri a (b+c) = ri a b + ri a c := by simp [ri_eq]; /-> ⊢ a.re * (b.re + c.re) + a.im * (b.im + c.im) = a.re * b.re + a.im * b.im + (a.re * c.re + a.im * c.im) -/ ring
    have rl (b k) : F2 1 (lin 6 (tu b k) uP) φ = lin 6 (tu b k) fun j => F2 1 (uP j) φ := lin_l' ..
    simp only [cl_l, G, map_add, LinearMap.add_apply, ra, sum_add_distrib, rl, ri_lin]; congr 1
    --> ⊢ ∑ x ∈ range 25, ∑ x_1 ∈ range (bn x), ri (z x x_1) (((F2 1) (P x x_1)) φ) = ∑ b ∈ range 25, …
    · refine sc fun b _ => ?_; simp only [z, ri_lin']; /-> b : ℕ;  x✝ : b < 25  ⊢ ∑ x_1 ∈ range (bn b), ∑ k ∈ range (bn b), Cm (bd b) k x_1 * ri (x b k) (((F2 1) (P b x_1)) φ) = … -/ exact sum_comm
    --> ⊢ ∑ x ∈ range 25, ∑ x_1 ∈ range (bn x), ∑ k ∈ range 6, tu x x_1 k * ri (z x x_1) (((F2 1) (uP k)) φ) = …
    · rw [sum_eq_single_of_mem 12 (by simp) fun b _ h => by simp [tu, h], sum_comm]; /-> ⊢ ∑ y ∈ range 6, ∑ x ∈ range (bn 12), tu 12 x y * ri (z 12 x) (((F2 1) (uP y)) φ) = … -/ simp [y, ri_lin', tu]
  have e2 : ∑ b ∈ range 25, qf (bn b) (z b) (fun k l => ∑ j ∈ range 6, 2*pen j*(tu b k j * tu b l j)) = ∑ j ∈ range 6, 2*pen j*ri (y j) (y j) := by
    rw [sum_eq_single_of_mem 12 (by simp) fun b _ h => by simp [tu, h, qf]]; simp only [qf_sum, qf_mul, tu, if_true]; /-> ⊢ (∑ x ∈ range 6, 2 * pen x * qf (bn 12) (z 12) fun i j => tt i x * tt j x) = … -/ simp only [qf_one, y]
  have e3 (b) (hb : b < 25) : qf (bn b) (x b) (fun i j => CRC (bd b) (max i j) (min i j)) = qf (bn b) (z b) (Rm (bd b)) := by
    rw [← qf_lin]; refine qf_cg fun i hi j hj => ?_
    --> i : ℕ;  hi : i < bn b;  j : ℕ;  hj : j < bn b
    --> ⊢ CRC (bd b) (max i j) (min i j) = ∑ p ∈ range (bn b), Cm (bd b) i p * ∑ q ∈ range (bn b), Cm (bd b) j q * Rm (bd b) p q
    have n := (fa20 hF b hb).1
    --> n : bn (12 + bd b) = bn b
    have h (i j) (hi : i < bn b) (l : j ≤ i) : CRC (bd b) i j = ∑ p ∈ range (bn b), Cm (bd b) i p * ∑ q ∈ range (bn b), Cm (bd b) j q * Rm (bd b) p q := by
      rw [CRC, n, if_pos ⟨l, hi⟩]; /-> ⊢ ∑ k ∈ range (bn b), Cm (bd b) i k * RC (bd b) j k = … -/ exact sc fun k hk => by rw [RC, n, if_pos ⟨by omega, hk⟩]
    rcases le_total j i with l|l
    --> l : j ≤ i
    · rw [max_eq_left l, min_eq_right l, h i j hi l]
    --> l : i ≤ j
    · rw [max_eq_right l, min_eq_left l, h j i hj l]; simp only [mul_sum]; rw [sum_comm]
      --> ⊢ ∑ y ∈ range (bn b), ∑ x ∈ range (bn b), Cm (bd b) j x * (Cm (bd b) i y * Rm (bd b) x y) = ∑ x ∈ range (bn b), ∑ i_1 ∈ range (bn b), Cm (bd b) i x * (Cm (bd b) j i_1 * Rm (bd b) x i_1)
      exact sc fun p _ => sc fun q _ => by rw [mul_left_comm, Rm, Rm, max_comm q, min_comm q]
  have e4 (b) (hb : b < 25) : qf (bn b) (x b) (fun i j => XT (bp b i) (bq b i) j + XT (bq b i) (bp b i) (bi (bq b j) (bp b j))) = qf (bn b) (x b) fun i j => X2 (bp b i) (bq b i) (bp b j) (bq b j) + X2 (bq b i) (bp b i) (bq b j) (bp b j) := qf_cg fun i hi j hj => by
    --> b : ℕ;  hb : b < 25;  i : ℕ;  hi : i < bn b;  j : ℕ;  hj : j < bn b
    --> ⊢ XT (bp b i) (bq b i) j + XT (bq b i) (bp b i) (bi (bq b j) (bp b j)) = X2 (bp b i) (bq b i) (bp b j) (bq b j) + X2 (bq b i) (bp b i) (bq b j) (bp b j)
    have u := B b hb i hi; have v := B b hb j hj
    --> u : bp b i < tot 3 ∧ bq b i < tot 3 ∧ ch 3 (bp b i) + ch 3 (bq b i) = b ∧ bi (bp b i) (bq b i) = i
    --> v : bp b j < tot 3 ∧ bq b j < tot 3 ∧ ch 3 (bp b j) + ch 3 (bq b j) = b ∧ bi (bp b j) (bq b j) = j
    have w := fa17 hF _ v.2.1 _ v.1; rw [add_comm, v.2.2.1] at w
    --> w : bi (bq b j) (bp b j) < bn b ∧ bp b (bi (bq b j) (bp b j)) = bq b j ∧ bq b (bi (bq b j) (bp b j)) = bp b j
    simp only [XT, add_comm (ch 3 (bq b i)), u, w, hj, if_true]
  have ps (b) (hb : b < 25) : psd (bn b) (Dm b) := (fa20 hF b hb).2.2
  have p2 := sum_nonneg fun b (hb : b ∈ range 25) => qf_psd (fa20 hF b (mem_range.1 hb)).2.1 (z b)
  --> p2 : 0 ≤ ∑ i ∈ range 25, qf (bn i) (z i) fun i_1 j => Rm (bd i) i_1 j - Re i i_1 j
  have p := sum_nonneg fun b (hb : b ∈ range 25) => qf_psd (ps b (mem_range.1 hb)) (x b)
  --> p : 0 ≤ ∑ i ∈ range 25, qf (bn i) (x i) (Dm i)
  have r (a b) {p : ℝ} (h : 0 < p) : 0 ≤ 2*p*ri a a + 2*ri a b + (2*p)⁻¹*ri b b := by
    simp only [ri_eq]; field_simp; /-> ⊢ 0 * 2 * p ≤ 2 ^ 2 * p * (p * (a.re ^ 2 + a.im ^ 2) + (a.re * b.re + a.im * b.im)) + (b.re ^ 2 + b.im ^ 2) -/ nlinarith [sq_nonneg (2*p*a.re+b.re), sq_nonneg (2*p*a.im+b.im)]
  have q := sum_nonneg fun j (hj : j ∈ range 6) => r (y j) (F2 1 (uP j) φ) (fa15 hF j (mem_range.1 hj))
  --> q : 0 ≤ ∑ i ∈ range 6, (2 * pen i * ri (y i) (y i) + 2 * ri (y i) (((F2 1) (uP i)) φ) + (2 * pen i)⁻¹ * ri (((F2 1) (uP i)) φ) (((F2 1) (uP i)) φ))
  rw [g.q] at D; unfold Dm at p
  --> D : (2 * (((F2 1) (cl 25 bn z G)) φ).re - ∑ c ∈ range 25, qf (bn c) (z c) fun k l => Re c k l - ∑ j ∈ range 6, 2 * pen j * (tu c k j * tu c l j)) ≤ (((F2 0) φ) φ).re
  --> p : 0 ≤ ∑ i ∈ range 25, qf (bn i) (x i) fun i_1 j => 2 * Cm (bd i) i_1 j - CRC (bd i) (max i_1 j) (min i_1 j) - (XT (bp i i_1) (bq i i_1) j + XT (bq i i_1) (bp i i_1) (bi (bq i j) (bp i j)))
  simp only [qf_sub, qf_mul, sum_sub_distrib, sum_add_distrib, ← mul_sum] at D p q p2
  --> D : 2 * (((F2 1) (cl 25 bn z G)) φ).re - (∑ x ∈ range 25, qf (bn x) (z x) (Re x) - ∑ x ∈ range 25, qf (bn x) (z x) fun i j => ∑ j_1 ∈ range 6, 2 * pen j_1 * (tu x i j_1 * tu x j j_1)) ≤ (((F2 0) φ) φ).re
  --> p : 0 ≤ (2 * ∑ i ∈ range 25, qf (bn i) (x i) (Cm (bd i)) - ∑ x_1 ∈ range 25, qf (bn x_1) (x x_1) fun i j => CRC (bd x_1) (max i j) (min i j)) - ∑ x_1 ∈ range 25, qf (bn x_1) (x x_1) fun i j => XT (bp x_1 i) (bq x_1 i) j + XT (bq x_1 i) (bp x_1 i) (bi (bq x_1 j) (bp x_1 j))
  --> q : 0 ≤ ∑ x ∈ range 6, 2 * pen x * ri (y x) (y x) + 2 * ∑ i ∈ range 6, ri (y i) (((F2 1) (uP i)) φ) + ∑ x ∈ range 6, (2 * pen x)⁻¹ * ri (((F2 1) (uP x)) φ) (((F2 1) (uP x)) φ)
  --> p2 : 0 ≤ ∑ x ∈ range 25, qf (bn x) (z x) (Rm (bd x)) - ∑ x ∈ range 25, qf (bn x) (z x) (Re x)
  rw [sc e3, sc e4] at p; simp only [x, P] at p e1 ⊢; linarith
end
end

section
open Numerics
def gam (F : Fk) (f g : S1) := ∑ s, BB 6 (aa f s F) (aa g s F)
def Gam (F : Fk) (f g h k : S1) := ∑ s, ∑ t, BB 5 (aa g t (aa f s F)) (aa k t (aa h s F))
lemma gam_s (F f g) : gam F f g = gam F g f := by simp only [gam, BB_sym 6 (aa f _ _)]
lemma Gam_s (F f g h k) : Gam F f g h k = Gam F h k f g := by simp only [Gam, BB_sym 5 (aa g _ (aa f _ _))]
lemma Gam_x (F f g h k) : Gam F f g h k = Gam F g f k h := by
  rw [Gam, sum_comm]; /-> ⊢ ∑ y, ∑ x, ((BB 5) ((aa g y) ((aa f x) F))) ((aa k y) ((aa h x) F)) = Gam F g f k h -/ exact sum_congr rfl fun _ _ => sum_congr rfl fun _ _ => by rw [acomm g, acomm k]; /-> x✝³ : Bool;  x✝² : x✝³ ∈ univ;  x✝¹ : Bool;  x✝ : x✝¹ ∈ univ  ⊢ ((BB 5) (-(aa f x✝¹) ((aa g x✝³) F))) (-(aa h x✝¹) ((aa k x✝³) F)) = ((BB 5) ((aa f x✝¹) ((aa g x✝³) F))) ((aa h x✝¹) ((aa k x✝³) F)) -/ simp
lemma BB_cs (n F G) (t : ℝ) : 2*t*BB n F G ≤ t^2 * BB n F F + BB n G G := by
  have := BB_nn n (t • F - G); simp [BB_sym n G F] at this; /-> this : t * ((BB n) F) G ≤ t * (t * ((BB n) F) F - ((BB n) F) G) + ((BB n) G) G -/ linarith
lemma BB_ss {ι} (S : Finset ι) (n) (a : ι → ℝ) (v w : ι → Fk) : BB n (∑ i ∈ S, a i • v i) (∑ i ∈ S, a i • w i) = ∑ i ∈ S, ∑ j ∈ S, a i * a j * BB n (v i) (w j) := by
  rw [map_sum (BB n), LinearMap.sum_apply]; /-> ⊢ ∑ d ∈ S, ((BB n) (a d • v d)) (∑ i ∈ S, a i • w i) = ∑ i ∈ S, ∑ j ∈ S, a i * a j * ((BB n) (v i)) (w j) -/ simp [mul_assoc, mul_left_comm]
lemma ubd {ι} (S : Finset ι) (a b : ι → S1) (F) (hp : 0 < ∑ i ∈ S, (Ov (b i) (b i)).re) :
    ∑ s, ∑ t, BB 5 (∑ i ∈ S, (aa (b i) t (aa (a i) s F) + aa (a i) t (aa (b i) s F))) (∑ i ∈ S, (aa (b i) t (aa (a i) s F) + aa (a i) t (aa (b i) s F)))
      ≤ 4 * (∑ i ∈ S, (Ov (b i) (b i)).re) * ∑ i ∈ S, gam F (a i) (a i) := by
  set p := ∑ i ∈ S, (Ov (b i) (b i)).re with hpe
  --> ⊢ … ≤ 4 * p * ∑ i ∈ S, gam F (a i) (a i)
  let A (s t) := ∑ i ∈ S, aa (b i) t (aa (a i) s F)
  have k (s t) : BB 5 (A s t) (A s t) ≤ p * ∑ i ∈ S, BB 6 (aa (a i) s F) (aa (a i) s F) := by
    have h (i G H) : 2*p*BB 5 (aa (b i) t G) H ≤ p^2*BB 6 G G + (Ov (b i) (b i)).re * BB 5 H H := by
      have := BB_cs 6 G (ad (b i) t H) p
      --> this : 2 * p * ((BB 6) G) ((ad (b i) t) H) ≤ p ^ 2 * ((BB 6) G) G + ((BB 6) ((ad (b i) t) H)) ((ad (b i) t) H)
      rw [adj', adj, car (Complex.conj_eq_iff_re.1 (F1_sym ..)).symm, map_sub, adj'] at this
      --> this : 2 * p * ((BB 5) ((aa (b i) t) G)) H ≤ p ^ 2 * ((BB 6) G) G + (((BB 5) H) ((if t = t then (((F1 1 0) (b i)) (b i)).re else 0) • H) - ((BB 4) ((aa (b i) t) H)) ((aa (b i) t) H))
      simp at this; unfold Ov; /-> this : 2 * p * ((BB 5) ((aa (b i) t) G)) H ≤ p ^ 2 * ((BB 6) G) G + ((((F1 1 0) (b i)) (b i)).re * ((BB 5) H) H - …)  ⊢ 2 * p * ((BB 5) ((aa (b i) t) G)) H ≤ p ^ 2 * ((BB 6) G) G + (((F1 1 0) (b i)) (b i)).re * ((BB 5) H) H -/ linarith [BB_nn 4 (aa (b i) t H)]
    have := sum_le_sum fun i (_ : i ∈ S) => h i (aa (a i) s F) (A s t)
    --> this : ∑ i ∈ S, 2 * p * ((BB 5) ((aa (b i) t) ((aa (a i) s) F))) (A s t) ≤ ∑ i ∈ S, (p ^ 2 * ((BB 6) ((aa (a i) s) F)) ((aa (a i) s) F) + ((Ov (b i)) (b i)).re * ((BB 5) (A s t)) (A s t))
    rw [sum_add_distrib, ← mul_sum, ← mul_sum, ← sum_mul, ← LinearMap.sum_apply, ← map_sum] at this
    --> this : 2 * p * ((BB 5) (∑ x ∈ S, (aa (b x) t) ((aa (a x) s) F))) (A s t) ≤ p ^ 2 * ∑ i ∈ S, … + (∑ i ∈ S, ((Ov (b i)) (b i)).re) * ((BB 5) (A s t)) (A s t)
    apply le_of_mul_le_mul_left _ hp; simp only [A, ← hpe] at this ⊢; /-> this : 2 * p * … (∑ x ∈ S, (aa (b x) t) ((aa (a x) s) F)) ≤ … + p * ((BB 5) (∑ x ∈ S, (aa (b x) t) ((aa (a x) s) F))) (∑ x ∈ S, (aa (b x) t) ((aa (a x) s) F))  ⊢ p * ((BB 5) (∑ i ∈ S, (aa (b i) t) ((aa (a i) s) F))) (∑ i ∈ S, (aa (b i) t) ((aa (a i) s) F)) ≤ p * (p * …) -/ linarith
  have e (s t) : ∑ i ∈ S, (aa (b i) t (aa (a i) s F) + aa (a i) t (aa (b i) s F)) = A s t - A t s := by
    simp only [A, ← sum_sub_distrib]; /-> ⊢ … = ∑ x ∈ S, ((aa (b x) t) ((aa (a x) s) F) - (aa (b x) s) ((aa (a x) t) F)) -/ exact sum_congr rfl fun i _ => by rw [acomm (a i)]; /-> i : ι;  x✝ : i ∈ S  ⊢ (aa (b i) t) ((aa (a i) s) F) + -(aa (b i) s) ((aa (a i) t) F) = (aa (b i) t) ((aa (a i) s) F) - (aa (b i) s) ((aa (a i) t) F) -/ abel
  simp only [e]; clear_value A; simp [gam, sum_add_distrib]
  linarith [k true false, k false true, BB_cs 5 (A true false) (A false true) (-1), BB_sym 5 (A true false) (A false true)]
section
variable {ι : Type} [Fintype ι] [DecidableEq ι] (o : ι → S1)
def NN : Fk →ₗ[ℝ] Fk := ∑ i : ι × Bool, ad (o i.1) i.2 ∘ₗ aa (o i.1) i.2
lemma NN_b (n F G) : BB (n+1) F (NN o G) = ∑ i : ι × Bool, BB n (aa (o i.1) i.2 F) (aa (o i.1) i.2 G) := by simp [NN, adj']
lemma NN_0 (F G) : BB 0 F (NN o G) = 0 := by simp [NN, adj0']
lemma NN_s (n F G) : BB (n+1) (NN o F) G = BB (n+1) F (NN o G) := by simp [NN, adj, adj']
variable (ho : ∀ p q, Ov (o p) (o q) = (if p = q then 1 else 0 : ℝ))
include ho
lemma NN_a (p s F) : aa (o p) s (NN o F) = aa (o p) s F + NN o (aa (o p) s F) := by
  have e (q t) : aa (o p) s (ad (o q) t (aa (o q) t F)) = (if (p, s) = (q, t) then aa (o q) t F else 0) + ad (o q) t (aa (o q) t (aa (o p) s F)) := by
    rw [car (ho p q), acomm]; /-> ⊢ (if s = t then if p = q then 1 else 0 else 0) • (aa (o q) t) F - (ad (o q) t) (-(aa (o q) t) ((aa (o p) s) F)) = … -/ by_cases a : p = q <;> by_cases b : s = t <;> simp [a, b]
  simp [NN, e, sum_add_distrib]
lemma bes (n : ℕ) : ∀ F, BB n F (NN o F) ≤ n * BB n F F := by
  induction n with
  --> ⊢ ∀ (F : Fk), ((BB 0) F) ((NN o) F) ≤ ↑0 * ((BB 0) F) F
  | zero => simp [NN_0]
  | succ n ih =>
    --> ih : ∀ (F : Fk), ((BB n) F) ((NN o) F) ≤ ↑n * ((BB n) F) F
    --> ⊢ ∀ (F : Fk), ((BB (n + 1)) F) ((NN o) F) ≤ ↑(n + 1) * ((BB (n + 1)) F) F
    intro F
    --> F : Fk
    have a := sum_le_sum fun (i : ι × Bool) (_ : i ∈ univ) => ih (aa (o i.1) i.2 F)
    --> a : ∑ i, ((BB n) ((aa (o i.1) i.2) F)) ((NN o) ((aa (o i.1) i.2) F)) ≤ ∑ i, ↑n * ((BB n) ((aa (o i.1) i.2) F)) ((aa (o i.1) i.2) F)
    have b := NN_b o n F (NN o F)
    --> b : ((BB (n + 1)) F) ((NN o) ((NN o) F)) = ∑ i, ((BB n) ((aa (o i.1) i.2) F)) ((aa (o i.1) i.2) ((NN o) F))
    simp only [NN_a o ho, map_add, sum_add_distrib] at b
    --> b : … = ∑ x, ((BB n) ((aa (o x.1) x.2) F)) ((aa (o x.1) x.2) F) + ∑ x, ((BB n) ((aa (o x.1) x.2) F)) ((NN o) ((aa (o x.1) x.2) F))
    rw [← mul_sum] at a; rw [← NN_b] at a b
    --> a : ∑ i, ((BB n) ((aa (o i.1) i.2) F)) ((NN o) ((aa (o i.1) i.2) F)) ≤ ↑n * ((BB (n + 1)) F) ((NN o) F)
    --> b : … = ((BB (n + 1)) F) ((NN o) F) + …
    have c := BB_cs (n+1) F (NN o F) (n+1); rw [NN_s] at c
    --> c : 2 * (↑n + 1) * ((BB (n + 1)) F) ((NN o) F) ≤ (↑n + 1) ^ 2 * ((BB (n + 1)) F) F + ((BB (n + 1)) F) ((NN o) ((NN o) F))
    apply le_of_mul_le_mul_left _ n.cast_add_one_pos; push_cast; /-> ⊢ (↑n + 1) * ((BB (n + 1)) F) ((NN o) F) ≤ (↑n + 1) * ((↑n + 1) * ((BB (n + 1)) F) F) -/ linarith
lemma icut (n : ℕ) : ∀ F, 0 ≤ BB (n+1) F (NN o (NN o F) - (2*n+1:ℝ) • NN o F + (n*(n+1):ℝ) • F) := by
  induction n with
  --> ⊢ ∀ (F : Fk), 0 ≤ ((BB (0 + 1)) F) ((NN o) ((NN o) F) - (2 * ↑0 + 1) • (NN o) F + (↑0 * (↑0 + 1)) • F)
  | zero => intro F; /-> F : Fk -/ simp [NN_b, NN_a o ho, NN_0]
  | succ n ih =>
    --> ih : ∀ (F : Fk), 0 ≤ ((BB (n + 1)) F) ((NN o) ((NN o) F) - (2 * ↑n + 1) • (NN o) F + (↑n * (↑n + 1)) • F)
    --> ⊢ ∀ (F : Fk), 0 ≤ ((BB (n + 1 + 1)) F) ((NN o) ((NN o) F) - (2 * ↑(n + 1) + 1) • (NN o) F + (↑(n + 1) * (↑(n + 1) + 1)) • F)
    intro F
    --> F : Fk
    have a : 0 ≤ BB (n+1+1) F (NN o (NN o (NN o F) - (2*n+3:ℝ) • NN o F + ((n+1)*(n+2):ℝ) • F)) := by
      rw [NN_b]; refine sum_nonneg fun i _ => (ih (aa (o i.1) i.2 F)).trans_eq ?_
      --> i : ι × Bool;  x✝ : i ∈ univ
      --> ⊢ ((BB (n + 1)) ((aa (o i.1) i.2) F)) ((NN o) ((NN o) ((aa (o i.1) i.2) F)) - (2 * ↑n + 1) • (NN o) ((aa (o i.1) i.2) F) + (↑n * (↑n + 1)) • (aa (o i.1) i.2) F) = ((BB (n + 1)) ((aa (o i.1) i.2) F)) ((aa (o i.1) i.2) …)
      simp [NN_a o ho]; ring
    have b := bes o ho (n+1+1) (NN o F - (n+1:ℝ) • F)
    --> b : ((BB (n + 1 + 1)) ((NN o) F - (↑n + 1) • F)) ((NN o) ((NN o) F - (↑n + 1) • F)) ≤ ↑(n + 1 + 1) * ((BB (n + 1 + 1)) ((NN o) F - (↑n + 1) • F)) ((NN o) F - (↑n + 1) • F)
    apply le_of_mul_le_mul_left _ n.cast_add_one_pos
    --> ⊢ (↑n + 1) * 0 ≤ (↑n + 1) * …
    simp [NN_s] at a b ⊢; linarith
variable (F : Fk)
lemma cI : 0 ≤ 42 * BB 7 F F - 12 * ∑ p, gam F (o p) (o p) + ∑ p, ∑ q, Gam F (o p) (o q) (o p) (o q) := by
  have := icut o ho 6 F
  --> this : 0 ≤ ((BB (6 + 1)) F) ((NN o) ((NN o) F) - (2 * ↑6 + 1) • (NN o) F + (↑6 * (↑6 + 1)) • F)
  simp [NN_b, NN_a o ho, Fintype.sum_prod_type, sum_add_distrib, gam, Gam] at this ⊢; linarith
lemma cC (f : ι → ℝ) : ∑ p, ∑ r, f p * f r * ∑ q, Gam F (o p) (o q) (o r) (o q) ≤ 6 * ∑ p, ∑ r, f p * f r * gam F (o p) (o r) := by
  have := sum_le_sum fun (s : Bool) (_ : s ∈ univ) => bes o ho 6 (∑ p, f p • aa (o p) s F)
  --> this : ∑ i, ((BB 6) (∑ p, f p • (aa (o p) i) F)) ((NN o) (∑ p, f p • (aa (o p) i) F)) ≤ ∑ i, ↑6 * ((BB 6) (∑ p, f p • (aa (o p) i) F)) (∑ p, f p • (aa (o p) i) F)
  simp only [map_sum (NN o), map_smul, BB_ss, Fintype.sum_bool, NN_b, Fintype.sum_prod_type, gam, Gam, mul_add, sum_add_distrib] at this ⊢
  push_cast at this; linarith
lemma cQ (p q r s) : ∑ a : Bool × Bool, BB 9 (ad (o q) a.2 (ad (o p) a.1 F)) (ad (o s) a.2 (ad (o r) a.1 F)) = Gam F (o p) (o q) (o r) (o s)
    + (if p = s then gam F (o q) (o r) else 0) + (if q = r then gam F (o p) (o s) else 0) - 2 * (if p = r then gam F (o q) (o s) else 0) - 2 * (if q = s then gam F (o p) (o r) else 0)
    + BB 7 F F * (4 * (if p = r then if q = s then 1 else 0 else 0) - 2 * if q = r then if p = s then 1 else 0 else 0) := by
  rw [Gam_s, Gam_x, gam_s F (o q), gam_s F (o p), gam_s F (o q) (o s), gam_s F (o p) (o r)]
  --> ⊢ … = ((((Gam F (o s) (o r) (o q) (o p) + if p = s then gam F (o r) (o q) else 0) + if q = r then gam F (o s) (o p) else 0) - 2 * if p = r then gam F (o s) (o q) else 0) - 2 * if q = s then gam F (o r) (o p) else 0) + …
  simp only [adj]; simp only [car (ho _ _), map_sub, map_smul]; simp only [adj', Fintype.sum_prod_type, Fintype.sum_bool, gam, Gam]
  simp only [if_true, Bool.true_eq_false, Bool.false_eq_true, if_false, smul_eq_mul]; split_ifs <;> ring
lemma cE (p q r s a b c d) : BB 7 (ad (o p) a (aa (o q) b F)) (ad (o r) c (aa (o s) d F)) = (if a = c then if p = r then 1 else 0 else 0) * BB 6 (aa (o q) b F) (aa (o s) d F) - BB 5 (aa (o r) c (aa (o q) b F)) (aa (o p) a (aa (o s) d F)) := by
  rw [adj, car (ho _ _), map_sub, adj', map_smul]; /-> ⊢ … • … - … = (if a = c then if p = r then 1 else 0 else 0) * ((BB 6) ((aa (o q) b) F)) ((aa (o s) d) F) - ((BB 5) ((aa (o r) c) ((aa (o q) b) F))) ((aa (o p) a) ((aa (o s) d) F)) -/ rfl
def Eo (p q : ι) (a b : Bool) := ad (o p) a (aa (o q) b F)
lemma cG (p q r s) : BB 7 (∑ a, Eo o F p q a a) (∑ a, Eo o F r s a a) = Gam F (o q) (o r) (o p) (o s) + if p = r then gam F (o q) (o s) else 0 := by
  simp only [Fintype.sum_bool, map_add, LinearMap.add_apply, Eo, cE o ho, Gam, gam, acomm (o p) (o s), map_neg]; simp; split_ifs <;> ring
def Ts (p q : ι) : Fin 5 → Fk := ![Eo o F p q true true - Eo o F p q false false, Eo o F p q true false, Eo o F p q true false, Eo o F p q false true, Eo o F p q false true]
lemma cT (p q r s) : ∑ a, BB 7 (Ts o F p q a) (Ts o F r s a) = 3 * (if p = r then gam F (o q) (o s) else 0) - Gam F (o q) (o r) (o p) (o s) - 2 * Gam F (o q) (o r) (o s) (o p) := by
  simp only [Fin.sum_univ_five, Ts, Matrix.cons_val, Fintype.sum_bool, map_sub, LinearMap.sub_apply, Eo, cE o ho, Gam, gam, acomm (o p) (o s), map_neg]; simp; split_ifs <;> ring
end
lemma zpos {ι : Type} [Fintype ι] (n) (b : ι → ℕ) (hb : ∀ i, b i < 25) (r : ℕ → ℕ) (f : ι → ℕ → ℝ) (g : ℕ → ℕ → ℝ) (v : ι → Fk) (F : Fk) :
    0 ≤ ∑ i, ∑ j, (if b i = b j then ∑ t ∈ range (r (b i)), f i t * f j t else 0) * BB n (v i) (v j) + 2 * ∑ i, (∑ t ∈ range (r (b i)), f i t * g (b i) t) * BB n F (v i) + (∑ c ∈ range 25, ∑ t ∈ range (r c), g c t^2) * BB n F F := by
  have k (h : ℕ → ℕ → ι → ℝ) : ∑ c ∈ range 25, ∑ t ∈ range (r c), ∑ i, (if c = b i then f i t else 0) * h c t i = ∑ i, ∑ t ∈ range (r (b i)), f i t * h (b i) t i := by
    simp only [sum_comm (t := (univ : Finset ι))]; /-> ⊢ ∑ y, ∑ x ∈ range 25, ∑ x_1 ∈ range (r x), (if x = b y then f y x_1 else 0) * h x x_1 y = … -/ simp [hb]
  have e (a : ι → ℝ) (x : ℝ) : 0 ≤ ∑ i, a i * ∑ j, a j * BB n (v i) (v j) + 2 * ∑ i, a i * (x * BB n F (v i)) + x^2 * BB n F F := by
    have := BB_cs n F (∑ i, a i • v i) (-x)
    --> this : 2 * -x * ((BB n) F) (∑ i, a i • v i) ≤ (-x) ^ 2 * ((BB n) F) F + ((BB n) (∑ i, a i • v i)) (∑ i, a i • v i)
    rw [BB_ss] at this; simp only [map_sum, map_smul, smul_eq_mul, mul_assoc, mul_left_comm _ x, ← mul_sum] at this ⊢; /-> this : 2 * (-x * ∑ x, a x * ((BB n) F) (v x)) ≤ (-x) ^ 2 * ((BB n) F) F + ∑ x, a x * ∑ i, a i * ((BB n) (v x)) (v i)  ⊢ 0 ≤ ∑ i, a i * ∑ j, a j * ((BB n) (v i)) (v j) + x * (2 * ∑ i, a i * ((BB n) F) (v i)) + x ^ 2 * ((BB n) F) F -/ linarith
  have := sum_nonneg fun c (_ : c ∈ range 25) => sum_nonneg fun t (_ : t ∈ range (r c)) => e (fun i => if c = b i then f i t else 0) (g c t)
  --> this : 0 ≤ ∑ i ∈ range 25, ∑ i_1 ∈ range (r i), (∑ i_2, (if i = b i_2 then f i_2 i_1 else 0) * ∑ j, (if i = b j then f j i_1 else 0) * ((BB n) (v i_2)) (v j) + 2 * ∑ i_2, (if i = b i_2 then f i_2 i_1 else 0) * (g i i_1 * ((BB n) F) (v i_2)) + g i i_1 ^ 2 * ((BB n) F) F)
  simp only [sum_add_distrib, ← mul_sum, k] at this
  --> this : 0 ≤ ∑ i, ∑ t ∈ range (r (b i)), f i t * ∑ j, (if b i = b j then f j t else 0) * ((BB n) (v i)) (v j) + 2 * ∑ i, ∑ t ∈ range (r (b i)), f i t * (g (b i) t * ((BB n) F) (v i)) + ∑ x ∈ range 25, ∑ x_1 ∈ range (r x), g x x_1 ^ 2 * ((BB n) F) F
  simp only [sum_mul, mul_assoc]; refine this.trans_eq ?_; congr 2; refine sum_congr rfl fun i _ => ?_
  --> i : ι;  x✝ : i ∈ univ
  --> ⊢ ∑ t ∈ range (r (b i)), f i t * ∑ j, (if b i = b j then f j t else 0) * ((BB n) (v i)) (v j) = …
  simp only [mul_sum]; rw [sum_comm]; refine sum_congr rfl fun j _ => ?_
  --> j : ι;  x✝ : j ∈ univ
  --> ⊢ ∑ x ∈ range (r (b i)), f i x * ((if b i = b j then f j x else 0) * ((BB n) (v i)) (v j)) = …
  split_ifs <;> simp [sum_mul, mul_assoc]
theorem sos (hF : Facts) (o : Fin (tot 3) → S1) (ho : ∀ p q, Ov (o p) (o q) = (if p = q then 1 else 0 : ℝ)) (hc : ∀ p < tot 3, ch 3 p < 13) (hz : 0 ≤ zI) (F : Fk) :
    0 ≤ ∑ p : Fin (tot 3), ∑ q : Fin (tot 3), ∑ r : Fin (tot 3), ∑ s : Fin (tot 3), X2 p q r s * Gam F (o p) (o q) (o r) (o s) + ∑ p : Fin (tot 3), ∑ q : Fin (tot 3), X1 p q * gam F (o p) (o q) + X0 * BB 7 F F := by
  have zp (y n) := zpos n (fun i : Fin (tot 3) × Fin (tot 3) => zb y i.1 i.2) (fun i => by have := hc _ i.1.2; have := hc _ i.2.2; simp only [zb]; split_ifs <;> omega) (rk y) (fun i => fz y i.1 i.2)
  simp only [← Z.eq_1, Fintype.sum_prod_type] at zp
  --> zp : ∀ (y n : ℕ) (g : ℕ → ℕ → ℝ) (v : Fin (tot 3) × Fin (tot 3) → Fk) (F : Fk), 0 ≤ ∑ x, ∑ x_1, ∑ x_2, ∑ x_3, Z y ↑x ↑x_1 ↑x_2 ↑x_3 * ((BB n) (v (x, x_1))) (v (x_2, x_3)) + 2 * ∑ x, ∑ x_1, (∑ x_2 ∈ range (rk y (zb y ↑x ↑x_1)), fz y (↑x) (↑x_1) x_2 * g (zb y ↑x ↑x_1) x_2) * ((BB n) F) (v (x, x_1)) + (∑ c ∈ range 25, ∑ t ∈ range (rk y c), g c t ^ 2) * ((BB n) F) F
  have z0 (y n) {κ : Type} [Fintype κ] (v : Fin (tot 3) → Fin (tot 3) → κ → Fk) : 0 ≤ ∑ p : Fin (tot 3), ∑ q : Fin (tot 3), ∑ r : Fin (tot 3), ∑ s : Fin (tot 3), Z y p q r s * ∑ a, BB n (v p q a) (v r s a) := by
    simp only [mul_sum, sum_comm (s := (univ : Finset (Fin (tot 3)))) (t := (univ : Finset κ))]
    --> ⊢ 0 ≤ ∑ y_1, ∑ x, ∑ x_1, ∑ x_2, ∑ x_3, Z y ↑x ↑x_1 ↑x_2 ↑x_3 * ((BB n) (v x x_1 y_1)) (v x_2 x_3 y_1)
    exact sum_nonneg fun a _ => by simpa using zp y n 0 (fun i => v i.1 i.2 a) 0
  have Q := z0 0 9 fun p q (a : Bool × Bool) => ad (o q) a.2 (ad (o p) a.1 F)
  --> Q : 0 ≤ ∑ p, ∑ q, ∑ r, ∑ s, Z 0 ↑p ↑q ↑r ↑s * ∑ a, ((BB 9) ((ad (o q) a.2) ((ad (o p) a.1) F))) ((ad (o s) a.2) ((ad (o r) a.1) F))
  have T := z0 2 7 (Ts o F)
  --> T : 0 ≤ ∑ p, ∑ q, ∑ r, ∑ s, Z 2 ↑p ↑q ↑r ↑s * ∑ a, ((BB 7) (Ts o F p q a)) (Ts o F r s a)
  have G := zp 1 7 f0 (fun i => ∑ a, Eo o F i.1 i.2 a a) F
  --> G : 0 ≤ ∑ x, ∑ x_1, ∑ x_2, ∑ x_3, Z 1 ↑x ↑x_1 ↑x_2 ↑x_3 * ((BB 7) (∑ a, Eo o F (x, x_1).1 (x, x_1).2 a a)) (∑ a, Eo o F (x_2, x_3).1 (x_2, x_3).2 a a) + 2 * ∑ x, ∑ x_1, (∑ x_2 ∈ range (rk 1 (zb 1 ↑x ↑x_1)), fz 1 (↑x) (↑x_1) x_2 * f0 (zb 1 ↑x ↑x_1) x_2) * ((BB 7) F) (∑ a, Eo o F (x, x_1).1 (x, x_1).2 a a) + (∑ c ∈ range 25, ∑ t ∈ range (rk 1 c), f0 c t ^ 2) * ((BB 7) F) F
  have I := mul_nonneg hz (cI o ho F)
  --> I : 0 ≤ zI * (42 * ((BB 7) F) F - 12 * ∑ p, gam F (o p) (o p) + ∑ p, ∑ q, Gam F (o p) (o q) (o p) (o q))
  have C := sum_le_sum fun t (_ : t ∈ range (tot 3)) => cC o ho F fun p => ZC t p
  --> C : ∑ i ∈ range (tot 3), ∑ p, ∑ r, ZC i ↑p * ZC i ↑r * ∑ q, Gam F (o p) (o q) (o r) (o q) ≤ ∑ i ∈ range (tot 3), 6 * ∑ p, ∑ r, ZC i ↑p * ZC i ↑r * gam F (o p) (o r)
  have e (p q) : BB 7 F (∑ a, Eo o F p q a a) = gam F (o p) (o q) := by simp only [map_sum, Eo, adj', gam]
  simp only [cQ o ho, cT o ho, cG o ho, e] at Q T G
  --> T : 0 ≤ ∑ x, ∑ x_1, ∑ x_2, ∑ x_3, Z 2 ↑x ↑x_1 ↑x_2 ↑x_3 * ((3 * if x = x_2 then gam F (o x_1) (o x_3) else 0) - Gam F (o x_1) (o x_2) (o x) (o x_3) - 2 * Gam F (o x_1) (o x_2) (o x_3) (o x))
  --> G : 0 ≤ ∑ x, ∑ x_1, ∑ x_2, ∑ x_3, Z 1 ↑x ↑x_1 ↑x_2 ↑x_3 * (Gam F (o x_1) (o x_2) (o x) (o x_3) + if x = x_2 then gam F (o x_1) (o x_3) else 0) + 2 * ∑ x, ∑ x_1, … * gam F (o x) (o x_1) + …
  rw [← mul_sum] at C; simp only [sum_comm (s := range (tot 3)) (t := (univ : Finset (Fin (tot 3)))), ← sum_mul, ← ZD.eq_1] at C
  --> C : ∑ x, ∑ x_1, ZD ↑x ↑x_1 * ∑ q, Gam F (o x) (o q) (o x_1) (o q) ≤ 6 * ∑ x, ∑ x_1, ZD ↑x ↑x_1 * gam F (o x) (o x_1)
  have r2 (f : Fin (tot 3) → Fin (tot 3) → Fin (tot 3) → ℝ) : ∑ p, ∑ q, ∑ r, f p q r = ∑ p, ∑ r, ∑ q, f p q r := sum_congr rfl fun _ _ => sum_comm
  have r3 (f : Fin (tot 3) → Fin (tot 3) → Fin (tot 3) → ℝ) : ∑ p, ∑ q, ∑ r, f p q r = ∑ q, ∑ r, ∑ p, f p q r := by rw [sum_comm, r2]
  have a1 (y) := r3 fun p q r => ∑ s : Fin (tot 3), Z y p q r s * Gam F (o q) (o r) (o p) (o s)
  --> a1 : ∀ (y : ℕ), ∑ p, ∑ q, ∑ r, ∑ s, Z y ↑p ↑q ↑r ↑s * Gam F (o q) (o r) (o p) (o s) = ∑ q, ∑ r, ∑ p, ∑ s, Z y ↑p ↑q ↑r ↑s * Gam F (o q) (o r) (o p) (o s)
  have a2 := (sum_comm (s := univ) (t := univ)).trans (sum_congr rfl fun (q : Fin (tot 3)) _ => r3 fun p r s => Z 2 p q r s * Gam F (o q) (o r) (o s) (o p))
  --> a2 : ∑ x, ∑ y, ∑ q, ∑ r, Z 2 ↑x ↑y ↑q ↑r * Gam F (o y) (o q) (o r) (o x) = ∑ q, ∑ q_1, ∑ r, ∑ p, Z 2 ↑p ↑q ↑q_1 ↑r * Gam F (o q) (o q_1) (o r) (o p)
  have a3 (y) := r3 fun p q s => Z y p q p s * gam F (o q) (o s)
  --> a3 : ∀ (y : ℕ), ∑ p, ∑ q, ∑ r, Z y ↑p ↑q ↑p ↑r * gam F (o q) (o r) = ∑ q, ∑ r, ∑ p, Z y ↑p ↑q ↑p ↑r * gam F (o q) (o r)
  have a4 := r3 fun p q s => Z 0 p q s p * gam F (o q) (o s)
  --> a4 : ∑ p, ∑ q, ∑ r, Z 0 ↑p ↑q ↑r ↑p * gam F (o q) (o r) = ∑ q, ∑ r, ∑ p, Z 0 ↑p ↑q ↑r ↑p * gam F (o q) (o r)
  have a5 := r2 fun p q s => Z 0 p q q s * gam F (o p) (o s)
  --> a5 : ∑ p, ∑ q, ∑ r, Z 0 ↑p ↑q ↑q ↑r * gam F (o p) (o r) = ∑ p, ∑ r, ∑ q, Z 0 ↑p ↑q ↑q ↑r * gam F (o p) (o r)
  have a6 := r2 fun p q s => Z 0 p q s q * gam F (o p) (o s)
  --> a6 : ∑ p, ∑ q, ∑ r, Z 0 ↑p ↑q ↑r ↑q * gam F (o p) (o r) = ∑ p, ∑ r, ∑ q, Z 0 ↑p ↑q ↑r ↑q * gam F (o p) (o r)
  have a7 := r2 fun p q s => ZD p s * Gam F (o p) (o q) (o s) (o q)
  --> a7 : ∑ p, ∑ q, ∑ r, ZD ↑p ↑r * Gam F (o p) (o q) (o r) (o q) = ∑ p, ∑ r, ∑ q, ZD ↑p ↑r * Gam F (o p) (o q) (o r) (o q)
  simp only [X2, X1, X0, dl, Nat.cast_ite, Nat.cast_one, Nat.cast_zero, Fin.val_inj, sum_range (n := tot 3), add_mul, sub_mul, mul_add, mul_sub, sum_mul, mul_assoc, sum_add_distrib, sum_sub_distrib,
    mul_left_comm (Z _ _ _ _ _) (2:ℝ), mul_left_comm (Z _ _ _ _ _) (3:ℝ), ite_mul, mul_ite, one_mul, mul_one, zero_mul, mul_zero, sum_ite_irrel, sum_const_zero, sum_ite_eq, mem_univ, if_true] at Q T G ⊢
  --> T : 0 ≤ ∑ x, ∑ x_1, ∑ x_2, 3 * (Z 2 ↑x ↑x_1 ↑x ↑x_2 * gam F (o x_1) (o x_2)) - ∑ x, ∑ x_1, ∑ x_2, ∑ x_3, Z 2 ↑x ↑x_1 ↑x_2 ↑x_3 * Gam F (o x_1) (o x_2) (o x) (o x_3) - ∑ x, ∑ x_1, ∑ x_2, ∑ x_3, 2 * (Z 2 ↑x ↑x_1 ↑x_2 ↑x_3 * Gam F (o x_1) (o x_2) (o x_3) (o x))
  --> G : 0 ≤ ∑ x, ∑ x_1, ∑ x_2, ∑ x_3, Z 1 ↑x ↑x_1 ↑x_2 ↑x_3 * Gam F (o x_1) (o x_2) (o x) (o x_3) + ∑ x, ∑ x_1, ∑ x_2, Z 1 ↑x ↑x_1 ↑x ↑x_2 * gam F (o x_1) (o x_2) + 2 * ∑ x, ∑ x_1, ∑ x_2 ∈ range (rk 1 (zb 1 ↑x ↑x_1)), fz 1 (↑x) (↑x_1) x_2 * (f0 (zb 1 ↑x ↑x_1) x_2 * gam F (o x) (o x_1)) + ∑ x ∈ range 25, ∑ i ∈ range (rk 1 x), f0 x i ^ 2 * ((BB 7) F) F
  --> ⊢ (long)
  simp only [← mul_sum, ← sum_mul] at Q T G a3 a4 a5 a6 a7 ⊢
  --> T : 0 ≤ 3 * ∑ i, ∑ i_1, ∑ i_2, Z 2 ↑i ↑i_1 ↑i ↑i_2 * gam F (o i_1) (o i_2) - … - 2 * ∑ i, ∑ i_1, ∑ i_2, ∑ i_3, Z 2 ↑i ↑i_1 ↑i_2 ↑i_3 * Gam F (o i_1) (o i_2) (o i_3) (o i)
  --> G : 0 ≤ … + (∑ i ∈ range 25, ∑ i_1 ∈ range (rk 1 i), f0 i i_1 ^ 2) * ((BB 7) F) F
  --> a3 : ∀ (y : ℕ), … = ∑ x, ∑ x_1, (∑ i, Z y ↑i ↑x ↑i ↑x_1) * gam F (o x) (o x_1)
  --> a4 : … = ∑ x, ∑ x_1, (∑ i, Z 0 ↑i ↑x ↑x_1 ↑i) * gam F (o x) (o x_1)
  --> a5 : … = ∑ x, ∑ x_1, (∑ i, Z 0 ↑x ↑i ↑i ↑x_1) * gam F (o x) (o x_1)
  --> a6 : … = ∑ x, ∑ x_1, (∑ i, Z 0 ↑x ↑i ↑x_1 ↑i) * gam F (o x) (o x_1)
  --> a7 : … = ∑ x, ∑ x_1, ZD ↑x ↑x_1 * ∑ i, Gam F (o x) (o i) (o x_1) (o i)  ⊢ (long)
  linarith [a1 1, a1 2, a3 0, a3 1, a3 2]
end

section
open Numerics
abbrev Cf (n : ℕ) := Fin n → Space
instance (n : ℕ) : SigmaFinite (volume : Measure (Cf n)) := inferInstanceAs (SigmaFinite (Measure.pi _))
abbrev Pm := Equiv.Perm (Fin 7)
def wc {n} (v : Cf n) := ∏ i, wt (v i)
lemma wc_b {n} (v : Cf n) : 0 ≤ wc v ∧ wc v ≤ 1 := ⟨prod_nonneg fun _ _ => (wt_b _).1, prod_le_one (fun _ _ => (wt_b _).1) fun _ _ => (wt_b _).2⟩
lemma wc_i {n} : Integrable (wc (n := n)) := Integrable.fintype_prod fun _ => wt_i
lemma wc_p (p : Pm) (x : Cf 7) : wc (x ∘ p) = wc x := Equiv.prod_comp p fun i => wt (x i)
lemma wc_cons {n} (x) (v : Cf n) : wc (Fin.cons x v : Cf (n+1)) = wt x * wc v := by simp [wc, Fin.prod_univ_succ]
lemma perm_e (p : Pm) : ∃ e : Cf 7 ≃ᵐ Cf 7, MeasurePreserving e ∧ ∀ x, e x = x ∘ p :=
  ⟨_, (volume_measurePreserving_piCongrLeft (fun _ => Space) p).symm, fun _ => rfl⟩
lemma int_perm (p : Pm) (f : Cf 7 → ℂ) : ∫ x : Cf 7, f (x ∘ p) = ∫ x, f x := by
  obtain ⟨e, a, b⟩ := perm_e p; /-> e : Cf 7 ≃ᵐ Cf 7;  a : MeasurePreserving (⇑e) volume volume;  b : ∀ (x : Cf 7), e x = x ∘ ⇑p -/ simp only [← a.integral_comp' f, b]
lemma itg_perm (p : Pm) {f : Cf 7 → ℝ} (h : Integrable f) : Integrable fun x : Cf 7 => f (x ∘ p) := by
  obtain ⟨e, a, b⟩ := perm_e p; simpa only [Function.comp_def, b] using (a.integrable_comp_emb e.measurableEmbedding).2 h
def c2 (p : (Space × Space) × Cf 5) : Cf 7 := Fin.cons p.1.1 (Fin.cons p.1.2 p.2)
@[simp] lemma c2_0 (p) : c2 p 0 = p.1.1 := rfl
@[simp] lemma c2_1 (p) : c2 p 1 = p.1.2 := rfl
lemma wc_c2 (p) : wc (c2 p) = w2 p.1 * wc p.2 := by simp only [c2, wc_cons, w2, mul_assoc]
lemma c2_e : ∃ e : ((Space × Space) × Cf 5) ≃ᵐ Cf 7, MeasurePreserving e (volume.prod volume) ∧ ∀ p, e p = c2 p := by
  obtain ⟨e, a, b⟩ := cons_e Space 6; obtain ⟨f, c, d⟩ := cons_e Space 5
  --> e : Space × (Fin 6 → Space) ≃ᵐ (Fin (6 + 1) → Space)
  --> a : MeasurePreserving (⇑e) (volume.prod volume) volume
  --> b : ∀ (p : Space × (Fin 6 → Space)), e p = Fin.cons p.1 p.2
  --> f : Space × (Fin 5 → Space) ≃ᵐ (Fin (5 + 1) → Space)
  --> c : MeasurePreserving (⇑f) (volume.prod volume) volume
  --> d : ∀ (p : Space × (Fin 5 → Space)), f p = Fin.cons p.1 p.2
  refine ⟨MeasurableEquiv.prodAssoc.trans (((MeasurableEquiv.refl Space).prodCongr f).trans e), (a.comp ((MeasurePreserving.id volume).prod c)).comp (measurePreserving_prodAssoc volume volume volume), fun p => ?_⟩
  --> p : (Space × Space) × Cf 5
  --> ⊢ (MeasurableEquiv.prodAssoc.trans (((MeasurableEquiv.refl Space).prodCongr f).trans e)) p = c2 p
  change e (p.1.1, f (p.1.2, p.2)) = _; rw [b, d]; /-> ⊢ Fin.cons (p.1.1, Fin.cons (p.1.2, p.2).1 (p.1.2, p.2).2).1 (p.1.1, Fin.cons (p.1.2, p.2).1 (p.1.2, p.2).2).2 = c2 p -/ rfl
lemma perm2 {i j : Fin 7} (h : i ≠ j) : ∃ p : Pm, p 0 = i ∧ p 1 = j :=
  ⟨Equiv.swap 0 i * Equiv.swap 1 (Equiv.swap 0 i j), by revert i j; /-> ⊢ ∀ {i j : Fin 7}, i ≠ j → (Equiv.swap 0 i * Equiv.swap 1 ((Equiv.swap 0 i) j)) 0 = i ∧ (Equiv.swap 0 i * Equiv.swap 1 ((Equiv.swap 0 i) j)) 1 = j -/ decide⟩
structure Wg (ρ : Cf 7 → ℝ) : Prop where
  b : Bd ρ fun x => ρ x
  i : Integrable fun x => ρ x * wc x
lemma Wg0 : Wg fun _ => 1 := ⟨Bd.const _, by simpa using wc_i⟩
lemma Wg1 (k i c) : Wg fun x => kr k (x i - c) := ⟨Bd.rl (by fun_prop) fun _ => kr_nn .., by
  --> ⊢ Integrable (fun x => kr k (x i - c) * wc x) volume
  have : Integrable fun x : Cf 7 => kr k (x 0 - c) * wc x := by
    rw [itg_cons]; /-> ⊢ Integrable (fun p => kr k (Fin.cons p.1 p.2 0 - c) * wc (Fin.cons p.1 p.2)) (volume.prod volume) -/ simpa only [wc_cons, Fin.cons_zero, mul_assoc] using (kr_i k c).mul_prod (wc_i (n := 6))
  simpa [wc_p] using itg_perm (Equiv.swap 0 i) this⟩
lemma Wg2 (i j) : Wg fun x => kr 0 (x i - x j) := ⟨Bd.rl (by fun_prop) fun _ => kr_nn .., by
  --> ⊢ Integrable (fun x => kr 0 (x i - x j) * wc x) volume
  by_cases h : i = j; /-> h : i = j -/ simp [h, kr]
  --> h : ¬i = j
  obtain ⟨p, rfl, rfl⟩ := perm2 h; obtain ⟨e, a, b⟩ := c2_e
  --> p : Pm;  h : ¬p 0 = p 1;  e : (Space × Space) × Cf 5 ≃ᵐ Cf 7
  --> a : MeasurePreserving (⇑e) (volume.prod volume) volume
  --> b : ∀ (p : (Space × Space) × Cf 5), e p = c2 p
  --> ⊢ Integrable (fun x => kr 0 (x (p 0) - x (p 1)) * wc x) volume
  have : Integrable fun x : Cf 7 => kr 0 (x 0 - x 1) * wc x := by
    rw [← a.integrable_comp_emb e.measurableEmbedding]; /-> ⊢ Integrable ((fun x => kr 0 (x 0 - x 1) * wc x) ∘ ⇑e) (volume.prod volume) -/ simpa only [Function.comp_def, b, wc_c2, c2_0, c2_1, mul_assoc] using (kr_i2 0).mul_prod (wc_i (n := 5))
  simpa [wc_p] using itg_perm p this⟩
lemma Wg.I {ρ f g} (h : Wg ρ) (a : Bd wc f) (b : Bd wc g) : Integrable fun x => ρ x * (conj (f x) * g x) := (h.b.mul (a.cm b wc_b)).int h.i
def Df (i : Fin 7) (k : Fin 3) (f : Cf 7 → ℂ) (x : Cf 7) := fderiv ℝ f x (Pi.single i (e3 k))
abbrev Sm7 (f : Cf 7 → ℂ) := ContDiff ℝ (⊤ : ℕ∞) f
lemma Sm7.d {f} (h : Sm7 f) (x) : DifferentiableAt ℝ f x := ContDiff.differentiable h (by simp) x
lemma Df_add {f g} (a : Sm7 f) (b : Sm7 g) (i k) : Df i k (f+g) = Df i k f + Df i k g := by ext x; /-> x : Cf 7  ⊢ Df i k (f + g) x = (Df i k f + Df i k g) x -/ simp [Df, fderiv_add (a.d x) (b.d x)]
lemma Df_smul {f} (a : Sm7 f) (c : ℂ) (i k) : Df i k (c • f) = c • Df i k f := by ext x; /-> x : Cf 7  ⊢ Df i k (c • f) x = (c • Df i k f) x -/ simp [Df, fderiv_const_smul (a.d x)]
def NS : Submodule ℂ (Cf 7 → ℂ) where
  carrier := {f | Sm7 f ∧ Bd wc f ∧ ∀ i k, Bd wc (Df i k f)}
  add_mem' a b := ⟨ContDiff.add a.1 b.1, a.2.1.add b.2.1, fun i k => by rw [Df_add a.1 b.1]; /-> ⊢ Bd wc (Df i k a✝ + Df i k b✝) -/ exact (a.2.2 i k).add (b.2.2 i k)⟩
  zero_mem' := ⟨contDiff_const, Bd.zero, fun i k => by unfold Df; /-> ⊢ Bd wc fun x => (fderiv ℝ 0 x) (Pi.single i (e3 k)) -/ simpa using Bd.zero⟩
  smul_mem' c _ a := ⟨ContDiff.const_smul c a.1, a.2.1.cmul c, fun i k => by rw [Df_smul a.1]; /-> ⊢ Bd wc (c • Df i k x✝) -/ exact (a.2.2 i k).cmul c⟩
lemma bd_cs {f : Cf 7 → ℂ} (a : Continuous f) (b : HasCompactSupport f) : Bd wc f := by
  have p (x : Cf 7) : 0 < wc x := prod_pos fun _ _ => wt_pos _
  obtain ⟨C, h⟩ := (b.norm.mul_right (f' := fun x => (wc x)⁻¹)).exists_bound_of_continuous (a.norm.mul (Continuous.inv₀ (by unfold wc; fun_prop) fun x => (p x).ne'))
  --> C : ℝ;  h : ∀ (x : Cf 7), ‖((fun x => ‖f x‖) * fun x => (wc x)⁻¹) x‖ ≤ C
  exact ⟨a.measurable, C, (norm_nonneg _).trans (h 0), fun x => (mul_inv_le_iff₀ (p x)).1 ((le_abs_self _).trans (h x))⟩
lemma NS_cs {f} (a : Sm7 f) (b : HasCompactSupport f) : f ∈ NS :=
  ⟨a, bd_cs (ContDiff.continuous a) b, fun i k => bd_cs ((ContDiff.continuous_fderiv a (by simp)).clm_apply continuous_const) (b.fderiv_apply ℝ _)⟩
lemma Df_has {f} (a : Sm7 f) (i k x) : HasDerivAt (fun t : ℝ => f (x + t • (Pi.single i (e3 k) : Cf 7))) (Df i k f x) 0 := (a.d x).hasFDerivAt.hasLineDerivAt _
lemma Sm7.p {f} (a : Sm7 f) (p : Pm) : Sm7 fun x => f (x ∘ p) := ContDiff.comp a (by unfold Function.comp; /-> ⊢ ContDiff ℝ ↑⊤ fun x x_1 => x (p x_1) -/ fun_prop)
lemma Df_p {f} (a : Sm7 f) (p : Pm) (i k) : Df (p i) k (fun x => f (x ∘ p)) = fun x => Df i k f (x ∘ p) := funext fun x =>
  (Df_has (a.p p) ..).unique ((Df_has a i k (x ∘ p)).congr_of_eventuallyEq (.of_forall fun t => congrArg f (funext fun j => by simp [Pi.single_apply])))
def pe (p : Pm) : NS →ₗ[ℂ] NS := ⟨⟨fun f => ⟨fun x => f.1 (x ∘ p), f.2.1.p p, (f.2.2.1.comp (e := fun x : Cf 7 => x ∘ p) (by unfold Function.comp; fun_prop)).eq (wc_p p), fun i k => by
  --> ⊢ Bd wc (Df i k fun x => ↑f (x ∘ ⇑p))
  obtain ⟨i, rfl⟩ := p.surjective i; rw [Df_p f.2.1]; exact ((f.2.2.2 i k).comp (e := fun x : Cf 7 => x ∘ p) (by unfold Function.comp; fun_prop)).eq (wc_p p)⟩, fun _ _ => rfl⟩, fun _ _ => rfl⟩
lemma pe_ap (p f) : (pe p f).1 = fun x => f.1 (x ∘ p) := rfl
lemma pe_mul (p q f) : pe (p*q) f = pe p (pe q f) := rfl
def PP {ρ} (h : Wg ρ) : Sq NS := Fm NS.subtype ρ fun f g => h.I f.2.2.1 g.2.2.1
lemma PP_ap {ρ} (h : Wg ρ) (f g) : PP h f g = ∫ x, ρ x * (conj (f.1 x) * g.1 x) := rfl
def TT (i : Fin 7) (k : Fin 3) : Sq NS := Fm ⟨⟨fun f => Df i k f.1, fun f g => Df_add f.2.1 g.2.1 i k⟩, fun c f => Df_smul f.2.1 c i k⟩ (fun _ => 1) fun f g => Wg0.I (f.2.2.2 i k) (g.2.2.2 i k)
lemma TT_ap (i k f g) : TT i k f g = ∫ x, (1:ℝ) * (conj (Df i k f.1 x) * Df i k g.1 x) := rfl
def E1 (i : Fin 7) : Sq NS := ((1/2:ℝ):ℂ) • ∑ k, TT i k - ((7:ℝ):ℂ) • PP (Wg1 0 i (ax (zc 0))) - ((4:ℝ):ℂ) • PP (Wg1 0 i (ax (zc 1)))
lemma E1_ap (i f g) : E1 i f g = (1/2:ℝ) * ∑ k, TT i k f g - (7:ℝ) * PP (Wg1 0 i (ax (zc 0))) f g - (4:ℝ) * PP (Wg1 0 i (ax (zc 1))) f g := by simp [E1]
def En (z : ℝ) : Sq NS := (z:ℂ) • PP Wg0 + ∑ i, (E1 i + ∑ j ∈ Iio i, PP (Wg2 i j))
lemma En_ap (z f g) : En z f g = z * PP Wg0 f g + ∑ i, (E1 i f g + ∑ j ∈ Iio i, PP (Wg2 i j) f g) := by simp [En]
lemma E0_p (p f g) : PP Wg0 (pe p f) (pe p g) = PP Wg0 f g := by rw [PP_ap, PP_ap]; /-> ⊢ ∫ (x : Cf 7), ↑1 * ((starRingEnd ℂ) (↑((pe p) f) x) * ↑((pe p) g) x) = ∫ (x : Cf 7), ↑1 * ((starRingEnd ℂ) (↑f x) * ↑g x) -/ exact Eq.trans rfl (int_perm p fun x => _ * (conj (f.1 x) * g.1 x))
lemma E2_p (p : Pm) (i j f g) : PP (Wg2 (p i) (p j)) (pe p f) (pe p g) = PP (Wg2 i j) f g := int_perm p fun x => kr 0 (x i - x j) * (conj (f.1 x) * g.1 x)
lemma E1_p (p : Pm) (i f g) : E1 (p i) (pe p f) (pe p g) = E1 i f g := by
  have a (c) : PP (Wg1 0 (p i) c) (pe p f) (pe p g) = PP (Wg1 0 i c) f g := int_perm p fun x => kr 0 (x i - c) * (conj (f.1 x) * g.1 x)
  have b (k) : TT (p i) k (pe p f) (pe p g) = TT i k f g := by
    simp only [TT_ap, pe_ap, Df_p f.2.1, Df_p g.2.1]; /-> ⊢ ∫ (x : Cf 7), ↑1 * ((starRingEnd ℂ) (Df i k (↑f) (x ∘ ⇑p)) * Df i k (↑g) (x ∘ ⇑p)) = ∫ (x : Cf 7), ↑1 * ((starRingEnd ℂ) (Df i k (↑f) x) * Df i k (↑g) x) -/ exact int_perm p fun x => _ * (conj (Df i k f.1 x) * Df i k g.1 x)
  simp only [E1_ap, a, b]
lemma En_p (z p f g) : En z (pe p f) (pe p g) = En z f g := by
  have h (f g) : ∑ i, ∑ j ∈ Iio i, PP (Wg2 i j) f g = (∑ i, ∑ j, PP (Wg2 i j) f g) / 2 := by
    have e (i j) : PP (Wg2 i j) f g = (if j < i then PP (Wg2 i j) f g else 0) + if i < j then PP (Wg2 j i) f g else 0 := by
      rcases lt_trichotomy i j with h|h|h
      --> h : i < j
      · simp [h, h.not_gt, PP_ap]; congr 1; ext; /-> x✝ : Cf 7  ⊢ ↑(kr 0 (x✝ i - x✝ j)) * ((starRingEnd ℂ) (↑f x✝) * ↑g x✝) = ↑(kr 0 (x✝ j - x✝ i)) * ((starRingEnd ℂ) (↑f x✝) * ↑g x✝) -/ rw [kr_sub]
      --> h : i = j
      · simp [h, PP_ap, kr]
      --> h : j < i
      · simp [h, h.not_gt]
    conv_rhs => enter [1, 2, i, 2, j]; rw [e]
    --> ⊢ ∑ i, ∑ j < i, ((PP ⋯) f) g = (∑ i, ∑ j, ((if j < i then ((PP ⋯) f) g else 0) + if i < j then ((PP ⋯) f) g else 0)) / 2
    simp only [sum_add_distrib, ← filter_gt_eq_Iio, sum_filter]; rw [sum_comm (f := fun i j : Fin 7 => if i < j then _ else _)]; /-> ⊢ (∑ x, ∑ a, if a < x then ((PP ⋯) f) g else 0) = ((∑ x, ∑ x_1, if x_1 < x then ((PP ⋯) f) g else 0) + ∑ y, ∑ x, if x < y then ((PP ⋯) f) g else 0) / 2 -/ ring
  simp only [En_ap, sum_add_distrib, h, E0_p]; congr 2
  --> ⊢ ∑ x, ((E1 x) ((pe p) f)) ((pe p) g) = ∑ x, ((E1 x) f) g
  · rw [← Equiv.sum_comp p]; /-> ⊢ ∑ i, ((E1 (p i)) ((pe p) f)) ((pe p) g) = ∑ x, ((E1 x) f) g -/ simp only [E1_p]
  --> ⊢ (∑ i, ∑ j, ((PP ⋯) ((pe p) f)) ((pe p) g)) / 2 = (∑ i, ∑ j, ((PP ⋯) f) g) / 2
  · congr 1; rw [← Equiv.sum_comp p]; refine sum_congr rfl fun i _ => ?_; rw [← Equiv.sum_comp p]; /-> i : Fin 7;  x✝ : i ∈ univ  ⊢ ∑ i_1, ((PP ⋯) ((pe p) f)) ((pe p) g) = ∑ j, ((PP ⋯) f) g -/ simp only [E2_p]
def HI {κ X} [Fintype κ] [MeasureSpace X] (g : κ → X → ℝ) (r : ℝ) := (∀ s, Integrable (g s)) ∧ ∑ s, ∫ x, g s x = r
section
variable {κ X : Type} [Fintype κ] [MeasureSpace X] {f g : κ → X → ℝ} {a b : ℝ}
lemma HI.add (h : HI f a) (k : HI g b) : HI (fun s x => f s x + g s x) (a+b) := …  -- left out, as it's much like another proof
lemma HI.sub (h : HI f a) (k : HI g b) : HI (fun s x => f s x - g s x) (a-b) := ⟨fun s => (h.1 s).sub (k.1 s), by simp only [integral_sub (h.1 _) (k.1 _), sum_sub_distrib, h.2, k.2]⟩
lemma HI.mul (h : HI f a) (c : ℝ) : HI (fun s x => c * f s x) (c*a) := ⟨fun s => (h.1 s).const_mul c, by simp only [integral_const_mul, ← mul_sum, h.2]⟩
lemma HI.sum {ι} (S : Finset ι) {f : ι → κ → X → ℝ} {a : ι → ℝ} (h : ∀ i, HI (f i) (a i)) : HI (fun s x => ∑ i ∈ S, f i s x) (∑ i ∈ S, a i) := by
  classical induction S using Finset.induction with
  --> ⊢ HI (fun s x => ∑ i ∈ ∅, f i s x) (∑ i ∈ ∅, a i)
  | empty => simp [HI]
  --> i : ι;  n : i ∉ S;  k : HI (fun s x => ∑ i ∈ S, f i s x) (∑ i ∈ S, a i)
  --> ⊢ HI (fun s x => ∑ i ∈ insert i S, f i s x) (∑ i ∈ insert i S, a i)
  | insert i S n k => simpa only [sum_insert n] using (h i).add k
lemma HI.le (h : HI f a) (k : HI g b) (l : ∀ s x, f s x ≤ g s x) : a ≤ b := by rw [← h.2, ← k.2]; /-> ⊢ ∑ s, ∫ (x : X), f s x ≤ ∑ s, ∫ (x : X), g s x -/ exact sum_le_sum fun s _ => integral_mono (h.1 s) (k.1 s) (l s)
lemma HI.eq (h : HI f a) (l : ∀ s x, f s x = g s x) (e : a = b) : HI g b := by rwa [← e, ← funext₂ l]
lemma HI.re {f : κ → X → ℂ} (h : ∀ s, Integrable (f s)) : HI (fun s x => (f s x).re) (∑ s, (∫ x, f s x).re) := ⟨fun s => (h s).re, by simp only [int_re (h _)]⟩
end
abbrev Mol := molecule 7 4 nuclei
lemma En_r (ψ : Cf 7 → ℝ) (d : ContDiff ℝ (⊤ : ℕ∞) ψ) (f : NS) (h : f.1 = fun x => (ψ x : ℂ)) (E : ℝ) : (En (28/2.7-E) f f).re = Mol.energy ψ - E * ∫ x, ψ x^2 := by
  have D (i k x) : Df i k f.1 x = fderiv ℝ ψ x (Pi.single i (e3 k)) := (Df_has f.2.1 ..).unique (by
    --> i : Fin 7;  k : Fin 3;  x : Cf 7
    --> ⊢ HasDerivAt (fun t => ↑f (x + t • Pi.single i (e3 k))) (↑((fderiv ℝ ψ x) (Pi.single i (e3 k)))) 0
    rw [h]; /-> ⊢ HasDerivAt (fun t => (fun x => ↑(ψ x)) (x + t • Pi.single i (e3 k))) … 0 -/ exact HasDerivAt.ofReal_comp ((d.differentiable (by simp) x).hasFDerivAt.hasLineDerivAt _))
  have P {ρ} (w : Wg ρ) : HI (fun (_ : Unit) x => ρ x * ψ x^2) (PP w f f).re := (HI.re fun _ => w.I f.2.2.1 f.2.2.1).eq (by simp [h, sq]) (by simp [PP_ap])
  --> P : ∀ {ρ : Cf 7 → ℝ} (w : Wg ρ), HI (fun x x_1 => ρ x_1 * ψ x_1 ^ 2) (((PP w) f) f).re
  have T (i k) : HI (fun (_ : Unit) x => fderiv ℝ ψ x (Pi.single i (e3 k))^2) (TT i k f f).re := (HI.re fun _ => Wg0.I (f.2.2.2 i k) (f.2.2.2 i k)).eq (by simp [D, sq]) (by simp [TT_ap])
  --> T : ∀ (i : Fin 7) (k : Fin 3), HI (fun x x_1 => (fderiv ℝ ψ x_1) (Pi.single i (e3 k)) ^ 2) (((TT i k) f) f).re
  have N : nuclearRepulsion nuclei = 28/2.7 := by
    have : ‖(!₂[0,0,-0.982] - !₂[0,0,1.718] : Space)‖ = 2.7 := by rw [← sq_eq_sq₀ (by positivity) (by norm_num), nsq]; simp [rh]; /-> ⊢ (-0.982 - 1.718) ^ 2 = 2.7 ^ 2 -/ norm_num
    simp only [nuclearRepulsion, nuclei, List.map, this]; /-> ⊢ [7 * 4 / 2.7].sum + ([].sum + 0) = 28 / 2.7 -/ norm_num
  have a := (((P Wg0).mul (28/2.7)).add (HI.sum univ fun i => ((((HI.sum univ (T i)).mul (1/2)).sub ((P (Wg1 0 i (ax (zc 0)))).mul 7)).sub ((P (Wg1 0 i (ax (zc 1)))).mul 4)).add (HI.sum (Iio i) fun j => P (Wg2 i j)))).eq
    (g := fun _ x => kinetic Mol.mass ψ x + Mol.potential x * ψ x^2) (fun _ x => by
      --> x✝ : Unit;  x : Fin 7 → Space
      --> ⊢ 28 / 2.7 * (1 * ψ x ^ 2) + ∑ i, (1 / 2 * ∑ i_1, (fderiv ℝ ψ x) (Pi.single i (e3 i_1)) ^ 2 - 7 * (kr 0 (x i - ax (zc 0)) * ψ x ^ 2) - 4 * (kr 0 (x i - ax (zc 1)) * ψ x ^ 2) + ∑ i_1 < i, kr 0 (x i - x i_1) * ψ x ^ 2) = kinetic Mol.mass ψ x + Mol.potential x * ψ x ^ 2
      simp only [kinetic, Mol, molecule, N, coulomb]; simp only [nuclei, List.map, List.sum_cons, List.sum_nil, kr, ax, zc, e3, if_true, one_ne_zero, if_false, div_eq_mul_inv, one_mul, add_zero,
        sum_add_distrib, sum_sub_distrib, ← sum_mul, ← mul_sum]; ring) rfl
  --> a : HI (fun x x_1 => kinetic Mol.mass ψ x_1 + Mol.potential x_1 * ψ x_1 ^ 2) (28 / 2.7 * (((PP Wg0) f) f).re + ∑ i, (1 / 2 * ∑ i_1, (((TT i i_1) f) f).re - 7 * (((PP ⋯) f) f).re - 4 * (((PP ⋯) f) f).re + ∑ i_1 < i, (((PP ⋯) f) f).re))
  have a := a.2; have b := (P Wg0).2
  --> a : ∑ s, ∫ (x : Fin 7 → Space), … s x = 28 / 2.7 * (((PP Wg0) f) f).re + …
  --> b : ∑ s, ∫ (x : Cf 7), (fun x x_1 => 1 * ψ x_1 ^ 2) s x = (((PP Wg0) f) f).re
  simp only [Fintype.sum_unique, one_mul] at a b
  --> a : ∫ (x : Fin 7 → Space), kinetic Mol.mass ψ x + Mol.potential x * ψ x ^ 2 = …
  --> b : ∫ (x : Cf 7), ψ x ^ 2 = (((PP Wg0) f) f).re
  rw [Particles.energy, a, b]; simp only [En_ap, E1_ap, Complex.add_re, Complex.sub_re, Complex.re_sum, Complex.re_ofReal_mul]; /-> ⊢ (28 / 2.7 - E) * (((PP Wg0) f) f).re + ∑ x, (1 / 2 * ∑ i, (((TT x i) f) f).re - 7 * (((PP ⋯) f) f).re - 4 * (((PP ⋯) f) f).re + ∑ i < x, (((PP ⋯) f) f).re) = 28 / 2.7 * (((PP Wg0) f) f).re + ∑ x, (1 / 2 * ∑ i, (((TT x i) f) f).re - 7 * (((PP ⋯) f) f).re - 4 * (((PP ⋯) f) f).re + ∑ i < x, (((PP ⋯) f) f).re) - E * (((PP Wg0) f) f).re -/ ring
def ofR (ψ : Cf 7 → ℝ) (d : ContDiff ℝ (⊤ : ℕ∞) ψ) (c : HasCompactSupport ψ) : NS := ⟨fun x => ψ x, NS_cs (Complex.ofRealCLM.contDiff.comp d) (c.comp_left Complex.ofReal_zero)⟩
def Pa (f : NS) := ∀ i j : Fin 7, i ≠ j → (i.val < 4 ↔ j.val < 4) → pe (Equiv.swap i j) f = -f
lemma Sq.ss {V} [AddCommGroup V] [Module ℂ V] (B : Sq V) (c d : ℝ) (f g) : B ((c:ℂ) • f) ((d:ℂ) • g) = (c*d:ℝ) * B f g := by simp [-Complex.coe_smul]; /-> ⊢ ↑d * (↑c * (B f) g) = ↑c * ↑d * (B f) g -/ ring
lemma var1 {E} (H : ∀ ψ, Mol.IsState ψ → E ≤ Mol.energy ψ) (ψ d c) (p : Pauli 4 ψ) : 0 ≤ (En (28/2.7-E) (ofR ψ d c) (ofR ψ d c)).re := by
  rcases (integral_nonneg (μ := volume) (f := fun x => ψ x^2) fun x => sq_nonneg (ψ x)).eq_or_lt with h|h
  --> h : 0 = ∫ (x : Fin 7 → Space), ψ x ^ 2
  · have k : Continuous fun x => ψ x^2 := d.continuous.pow 2
    have := (k.ae_eq_iff_eq volume continuous_zero).1 ((integral_eq_zero_iff_of_nonneg (fun x => sq_nonneg (ψ x)) (k.integrable_of_hasCompactSupport (c.comp_left (g := (·^2)) (by simp)))).1 h.symm)
    --> this : (fun x => ψ x ^ 2) = 0
    have : ofR ψ d c = 0 := by ext x; /-> x : Cf 7  ⊢ ↑(ofR ψ d c) x = ↑0 x -/ simpa [ofR] using congrFun this x
    simp [this]
  --> h : 0 < ∫ (x : Fin 7 → Space), ψ x ^ 2
  let t := (√(∫ x, ψ x^2))⁻¹
  have n : ∫ x, (t * ψ x)^2 = 1 := by simp only [mul_pow, integral_const_mul, t, inv_pow, sq_sqrt h.le, inv_mul_cancel₀ h.ne']
  have a := H (fun x => t * ψ x) ⟨contDiff_const.mul d, c.mul_left, fun i j a b x => by simp [p i j a b x], n⟩
  --> a : E ≤ Mol.energy fun x => t * ψ x
  have b := En_r (fun x => t * ψ x) (contDiff_const.mul d) ((t:ℂ) • ofR ψ d c) (by ext; simp [ofR]) E
  --> b : (((En (28 / 2.7 - E)) (↑t • ofR ψ d c)) (↑t • ofR ψ d c)).re = (Mol.energy fun x => t * ψ x) - E * ∫ (x : Cf 7), (t * ψ x) ^ 2
  rw [Sq.ss, Complex.re_ofReal_mul, n] at b
  --> b : t * t * (((En (28 / 2.7 - E)) (ofR ψ d c)) (ofR ψ d c)).re = (Mol.energy fun x => t * ψ x) - E * 1
  exact nonneg_of_mul_nonneg_right (a := t*t) (by linarith) (by positivity)
lemma var2 {E} (H : ∀ ψ, Mol.IsState ψ → E ≤ Mol.energy ψ) (f : NS) (c : HasCompactSupport f.1) (p : Pa f) : 0 ≤ (En (28/2.7-E) f f).re := by
  have k (L : ℂ →L[ℝ] ℝ) : ∃ g : NS, (∀ x, g.1 x = L (f.1 x)) ∧ 0 ≤ (En (28/2.7-E) g g).re :=
    ⟨_, fun _ => rfl, var1 H (L ∘ f.1) (L.contDiff.comp f.2.1) (c.comp_left L.map_zero) fun i j a b x => by
      --> L : ℂ →L[ℝ] ℝ;  i j : Fin 7;  a : i ≠ j;  b : ↑i < 4 ↔ ↑j < 4;  x : Fin 7 → Space
      --> ⊢ (⇑L ∘ ↑f) (x ∘ ⇑(Equiv.swap i j)) = -(⇑L ∘ ↑f) x
      simpa [pe_ap] using congrArg (fun g : NS => L (g.1 x)) (p i j a b)⟩
  obtain ⟨u, a, b⟩ := k Complex.reCLM; obtain ⟨v, d, e⟩ := k Complex.imCLM
  --> u : ↥NS;  a : ∀ (x : Cf 7), ↑u x = ↑(Complex.reCLM (↑f x));  b : 0 ≤ (((En (28 / 2.7 - E)) u) u).re
  --> v : ↥NS;  d : ∀ (x : Cf 7), ↑v x = ↑(Complex.imCLM (↑f x));  e : 0 ≤ (((En (28 / 2.7 - E)) v) v).re
  have s : f = u + Complex.I • v := by ext x; /-> x : Cf 7  ⊢ ↑f x = ↑(u + Complex.I • v) x -/ simp [a, d, mul_comm Complex.I]
  have R (g : NS) (h : ∀ x, conj (g.1 x) = g.1 x) (i k x) : conj (Df i k g.1 x) = Df i k g.1 x :=
    (Df_has g.2.1 i k x).star.unique ((Df_has g.2.1 i k x).congr_of_eventuallyEq (.of_forall fun _ => h _))
  have ru (x) : conj (u.1 x) = u.1 x := by simp [a]
  have rv (x) : conj (v.1 x) = v.1 x := by simp [d]
  have y (z) : En z u v = En z v u := by simp only [En_ap, E1_ap, PP_ap, TT_ap, R u ru, R v rv, ru, rv, mul_comm (u.1 _), mul_comm (Df _ _ u.1 _)]
  rw [s]; simp [y]; /-> ⊢ 0 ≤ (((En (28 / 2.7 - E)) u) u).re + (((En (28 / 2.7 - E)) v) v).re -/ linarith
lemma var3 {E} (H : ∀ ψ, Mol.IsState ψ → E ≤ Mol.energy ψ) (f : NS) (p : Pa f) : 0 ≤ (En (28/2.7-E) f f).re := by
  obtain ⟨χ, sm, cs, o, sy⟩ : ∃ χ, Sm7 χ ∧ HasCompactSupport χ ∧ χ 0 = 1 ∧ ∀ (p : Pm) (x : Cf 7), χ (x ∘ p) = χ x := by
    let b : ContDiffBump (0 : Space) := ⟨1, 2, by simp, by simp⟩
    refine ⟨fun x => ∏ i, (b (x i) : ℂ), contDiff_prod fun i _ => Complex.ofRealCLM.contDiff.comp (b.contDiff.comp (by fun_prop)), .intro (isCompact_closedBall 0 2) fun x h => ?_,
      by simp [b.one_of_mem_closedBall (x := 0) (by simp [b])], fun p x => Equiv.prod_comp p fun i => (b (x i) : ℂ)⟩
    --> x : Cf 7;  h : x ∉ Metric.closedBall 0 2  ⊢ ∏ i, ↑(↑b (x i)) = 0
    simp [pi_norm_le_iff_of_nonneg] at h; obtain ⟨i, h⟩ := h
    --> i : Fin 7;  h : 2 < ‖x i‖
    exact prod_eq_zero (mem_univ i) (by simp [b.zero_of_le_dist (x := x i) (by simpa using h.le)])
  let g (t : ℝ) (x : Cf 7) := χ (sin t • x) * f.1 x
  have gs (t) : Sm7 (g t) := (ContDiff.comp sm (by fun_prop)).mul f.2.1
  have gd (t i k x) : Df i k (g t) x = (sin t : ℝ) * Df i k χ (sin t • x) * f.1 x + χ (sin t • x) * Df i k f.1 x := by
    have a := (sm.d _).hasFDerivAt.comp x ((hasFDerivAt_id x).const_smul (sin t))
    --> a : HasFDerivAt (χ ∘ (sin t • id)) (fderiv ℝ χ ((sin t • id) x) ∘SL (sin t • ContinuousLinearMap.id ℝ (Cf 7))) x
    have b : HasFDerivAt (g t) _ x := a.mul (f.2.1.d x).hasFDerivAt
    --> b : HasFDerivAt (g t) ((χ ∘ (sin t • id)) x • fderiv ℝ (↑f) x + ↑f x • fderiv ℝ χ ((sin t • id) x) ∘SL (sin t • ContinuousLinearMap.id ℝ (Cf 7))) x
    rw [Df, b.fderiv]; simp [Df]; /-> ⊢ χ (sin t • x) * (fderiv ℝ (↑f) x) (Pi.single i (e3 k)) + ↑f x * (Complex.sin ↑t * (fderiv ℝ χ (sin t • x)) (Pi.single i (e3 k))) = Complex.sin ↑t * (fderiv ℝ χ (sin t • x)) (Pi.single i (e3 k)) * ↑f x + χ (sin t • x) * (fderiv ℝ (↑f) x) (Pi.single i (e3 k)) -/ ring
  have bb {h : Cf 7 → ℂ} (b : Bd wc h) : Bd (fun _ => 1) fun p : ℝ × Cf 7 => h (sin p.1 • p.2) := (b.comp (by fun_prop)).mono 1 zero_le_one fun _ => by simpa using (wc_b _).2
  --> bb : ∀ {h : Cf 7 → ℂ}, Bd wc h → Bd (fun x => 1) fun p => h (sin p.1 • p.2)
  have n := NS_cs sm cs
  --> n : χ ∈ NS
  have b1 : Bd (fun p : ℝ × Cf 7 => wc p.2) fun p => g p.1 p.2 := ((bb n.2.1).mul (f.2.2.1.comp measurable_snd)).eq (by simp)
  have b2 (i k) : Bd (fun p : ℝ × Cf 7 => wc p.2) fun p => Df i k (g p.1) p.2 := by
    have s : Bd (fun _ => 1) fun p : ℝ × Cf 7 => ((sin p.1 : ℝ) : ℂ) := ⟨by fun_prop, 1, zero_le_one, fun _ => by rw [Complex.norm_real]; /-> x✝ : ℝ × Cf 7  ⊢ ‖sin x✝.1‖ ≤ 1 * (fun x => 1) x✝ -/ simpa using abs_sin_le_one _⟩
    --> s : Bd (fun x => 1) fun p => ↑(sin p.1)
    simp only [gd]
    --> ⊢ Bd (fun p => wc p.2) fun p => ↑(sin p.1) * Df i k χ (sin p.1 • p.2) * ↑f p.2 + χ (sin p.1 • p.2) * Df i k (↑f) p.2
    exact Bd.add (((s.mul (bb (n.2.2 i k))).mul (f.2.2.1.comp measurable_snd)).eq (by simp)) (((bb n.2.1).mul ((f.2.2.2 i k).comp measurable_snd)).eq (by simp))
  let G (t : ℝ) : NS := ⟨g t, gs t, by have := b1.comp (measurable_prodMk_left (x := t)); exact this, fun i k => by have := (b2 i k).comp (measurable_prodMk_left (x := t)); /-> t : ℝ;  i : Fin 7;  k : Fin 3;  this : Bd (fun y => wc (t, y).2) fun y => Df i k (g (t, y).1) (t, y).2  ⊢ Bd wc (Df i k (g t)) -/ exact this⟩
  have dom {ρ} (w : Wg ρ) (h : ℝ → Cf 7 → ℂ) (b : Bd (fun p : ℝ × Cf 7 => wc p.2) fun p => h p.1 p.2) (c : ∀ x, Continuous fun t => h t x) : Continuous fun t => ∫ x, ρ x * (conj (h t x) * h t x) := by
    obtain ⟨m, C, _, k⟩ := (w.b.comp (measurable_snd (α := ℝ))).mul (b.cm b fun p => wc_b p.2)
    --> m : Measurable fun x => ↑(ρ x.2) * ((starRingEnd ℂ) (h x.1 x.2) * h x.1 x.2);  C : ℝ;  left✝ : 0 ≤ C
    --> k : ∀ (x : ℝ × Cf 7), ‖(fun x => ↑(ρ x.2) * ((starRingEnd ℂ) (h x.1 x.2) * h x.1 x.2)) x‖ ≤ C * (fun x => ρ x.2 * wc x.2) x
    exact continuous_of_dominated (fun t => (m.comp (measurable_prodMk_left (x := t))).aestronglyMeasurable) (fun t => .of_forall fun x => k (t, x)) (w.i.const_mul C) (.of_forall fun x => by have := c x; /-> x : Cf 7;  this : Continuous fun t => h t x  ⊢ Continuous fun x_1 => ↑(ρ x) * ((starRingEnd ℂ) (h x_1 x) * h x_1 x) -/ fun_prop)
  have c0 := ContDiff.continuous sm
  --> c0 : Continuous χ
  have c1 {ρ} (w : Wg ρ) : Continuous fun t => PP w (G t) (G t) := dom w g b1 fun x => by simp only [g]; /-> ρ : Cf 7 → ℝ;  w : Wg ρ;  x : Cf 7  ⊢ Continuous fun t => χ (sin t • x) * ↑f x -/ fun_prop
  have c2 (i k) : Continuous fun t => TT i k (G t) (G t) := dom Wg0 (fun t => Df i k (g t)) (b2 i k) fun x => by
    --> i : Fin 7;  k : Fin 3;  x : Cf 7  ⊢ Continuous fun t => Df i k (g t) x
    have : Continuous (Df i k χ) := (ContDiff.continuous_fderiv sm (by simp)).clm_apply continuous_const
    simp only [gd]; /-> ⊢ Continuous fun t => ↑(sin t) * Df i k χ (sin t • x) * ↑f x + χ (sin t • x) * Df i k (↑f) x -/ fun_prop
  have c3 : Continuous fun t => (En (28/2.7-E) (G t) (G t)).re := by
    simp only [En_ap, E1_ap]
    --> ⊢ Continuous fun t => (↑(28 / 2.7 - E) * ((PP Wg0) (G t)) (G t) + ∑ x, (↑(1 / 2) * ∑ k, ((TT x k) (G t)) (G t) - ↑7 * ((PP ⋯) (G t)) (G t) - ↑4 * ((PP ⋯) (G t)) (G t) + ∑ j < x, ((PP ⋯) (G t)) (G t))).re
    exact Complex.continuous_re.comp (((c1 _).const_mul _).add (continuous_finset_sum _ fun i _ => ((((continuous_finset_sum _ fun k _ => c2 i k).const_mul _).sub ((c1 _).const_mul _)).sub ((c1 _).const_mul _)).add (continuous_finset_sum _ fun j _ => c1 _)))
  have z : G 0 = f := by ext x; /-> x : Cf 7  ⊢ ↑(G 0) x = ↑f x -/ simp [G, g, o]
  rw [← z]; refine ge_of_tendsto ((c3.tendsto 0).mono_left (nhdsWithin_le_nhds (s := Set.Ioi 0))) ?_
  --> ⊢ ∀ᶠ (c : ℝ) in nhdsWithin 0 (Set.Ioi 0), 0 ≤ (((En (28 / 2.7 - E)) (G c)) (G c)).re
  filter_upwards [Ioo_mem_nhdsGT pi_pos] with t ht
  --> t : ℝ;  ht : t ∈ Set.Ioo 0 π  ⊢ 0 ≤ (((En (28 / 2.7 - E)) (G t)) (G t)).re
  refine var2 H _ (cs.comp_smul (sin_pos_of_mem_Ioo ht).ne').mul_right fun i j a b => ?_
  --> i j : Fin 7;  a : i ≠ j;  b : ↑i < 4 ↔ ↑j < 4  ⊢ (pe (Equiv.swap i j)) (G t) = -G t
  ext x
  --> x : Cf 7  ⊢ ↑((pe (Equiv.swap i j)) (G t)) x = ↑(-G t) x
  have : f.1 (x ∘ Equiv.swap i j) = -f.1 x := congrArg (fun g : NS => g.1 x) (p i j a b)
  change χ ((sin t • x) ∘ _) * f.1 (x ∘ _) = -(_ * _); rw [sy, this]; /-> ⊢ χ (sin t • x) * -↑f x = -(χ (sin t • x) * ↑f x) -/ ring
end

section
open Numerics
def pr0 (u : Fin 7 → S1) (x : Cf 7) := ∏ i, u i (x i)
lemma pr_b (u) : Bd wc (pr0 u) := by
  unfold pr0 wc; simp only [Fin.prod_univ_seven]
  --> ⊢ Bd (fun v => wt (v 0) * wt (v 1) * wt (v 2) * wt (v 3) * wt (v 4) * wt (v 5) * wt (v 6)) fun x => (u 0) (x 0) * (u 1) (x 1) * (u 2) (x 2) * (u 3) (x 3) * (u 4) (x 4) * (u 5) (x 5) * (u 6) (x 6)
  have h (i : Fin 7) := (bdS (u i)).comp (e := fun x : Cf 7 => x i) (by fun_prop)
  --> h : ∀ (i : Fin 7), Bd (fun y => wt (y i)) fun y => (u i) (y i)
  exact ((((((h 0).mul (h 1)).mul (h 2)).mul (h 3)).mul (h 4)).mul (h 5)).mul (h 6)
lemma pr_s (u) : Sm7 (pr0 u) := contDiff_prod fun i _ => ((u i).smooth ⊤).comp (by fun_prop)
lemma pr_d (u i k) : Df i k (pr0 u) = pr0 (Function.update u i (d3 k (u i))) := funext fun x => (Df_has (pr_s u) ..).unique (by
  --> ⊢ HasDerivAt (fun t => pr0 u (x + t • Pi.single i (e3 k))) (pr0 (Function.update u i ((d3 k) (u i))) x) 0
  simp only [pr0, Fin.prod_univ_succAbove _ i]
  --> ⊢ HasDerivAt (fun t => (u i) ((x + t • Pi.single i (e3 k)) i) * ∏ i_1, (u (i.succAbove i_1)) ((x + t • Pi.single i (e3 k)) (i.succAbove i_1))) ((Function.update u i ((d3 k) (u i)) i) (x i) * ∏ i_1, (Function.update u i ((d3 k) (u i)) (i.succAbove i_1)) (x (i.succAbove i_1))) 0
  simpa [d3_ap] using (dS_has (u i) (e3 k) (x i)).mul_const (∏ j, u (i.succAbove j) (x (i.succAbove j))))
def pr (u : Fin 7 → S1) : NS := ⟨pr0 u, pr_s u, pr_b u, fun i k => by rw [pr_d]; /-> ⊢ Bd wc (pr0 (Function.update u i ((d3 k) (u i)))) -/ apply pr_b⟩
lemma pr_p (p : Pm) (u) : pe p (pr (u ∘ p)) = pr u := Subtype.ext (funext fun x => Equiv.prod_comp p fun i => u i (x i))
lemma pr_1 (u v i) (ρ : Space → ℝ) : ∫ x : Cf 7, ρ (x i) * (conj (pr0 u x) * pr0 v x) = (∫ x, ρ x * (conj (u i x) * v i x)) * ∏ l, if l = i then 1 else Ov (u l) (v l) := by
  have := integral_fintype_prod_volume_eq_prod fun (l : Fin 7) (x : Space) => (if l = i then (ρ x : ℂ) else 1) * (conj (u l x) * v l x)
  --> this : ∫ (x : Fin 7 → Space), ∏ i_1, (if i_1 = i then ↑(ρ (x i_1)) else 1) * ((starRingEnd ℂ) ((u i_1) (x i_1)) * (v i_1) (x i_1)) = ∏ i_1, ∫ (x : Space), (if i_1 = i then ↑(ρ x) else 1) * ((starRingEnd ℂ) ((u i_1) x) * (v i_1) x)
  simp only [prod_mul_distrib, prod_ite_eq', mem_univ, if_true] at this
  --> this : ∫ (x : Fin 7 → Space), ↑(ρ (x i)) * ((∏ x_1, (starRingEnd ℂ) ((u x_1) (x x_1))) * ∏ x_1, (v x_1) (x x_1)) = …
  simp only [pr0, map_prod, this]; /-> ⊢ ∏ i_1, ∫ (x : Space), (if i_1 = i then ↑(ρ x) else 1) * ((starRingEnd ℂ) ((u i_1) x) * (v i_1) x) = … -/ simp [Fin.prod_univ_succAbove _ i, Ov_ap]
lemma pr_2 (u v) {i j} (h : i ≠ j) : PP (Wg2 i j) (pr u) (pr v) = F2 0 (tn (u i) (u j)) (tn (v i) (v j)) * ∏ l, if l = i ∨ l = j then 1 else Ov (u l) (v l) := by
  obtain ⟨p, rfl, rfl⟩ := perm2 h; obtain ⟨e, a, b⟩ := c2_e
  --> p : Pm;  h : p 0 ≠ p 1;  e : (Space × Space) × Cf 5 ≃ᵐ Cf 7
  --> a : MeasurePreserving (⇑e) (volume.prod volume) volume
  --> b : ∀ (p : (Space × Space) × Cf 5), e p = c2 p
  --> ⊢ ((PP ⋯) (pr u)) (pr v) = ((F2 0) ((tn (u (p 0))) (u (p 1)))) ((tn (v (p 0))) (v (p 1))) * ∏ l, if l = p 0 ∨ l = p 1 then 1 else (Ov (u l)) (v l)
  rw [← pr_p p u, ← pr_p p v, E2_p, ← Equiv.prod_comp p, PP_ap, ← a.integral_comp', Fin.prod_univ_succ, Fin.prod_univ_succ]
  simp only [EmbeddingLike.apply_eq_iff_eq, Fin.succ_ne_zero, Fin.succ_succ_ne_one, Fin.succ_zero_eq_one, true_or, or_true, or_self, if_true, if_false, one_mul, Ov_ap, F2_ap]
  --> ⊢ ∫ (x : (Space × Space) × Cf 5), ↑(kr 0 (e x 0 - e x 1)) * ((starRingEnd ℂ) (↑(pr (u ∘ ⇑p)) (e x)) * ↑(pr (v ∘ ⇑p)) (e x)) ∂volume.prod volume = (∫ (x : Space × Space), ↑(kr 0 (x.1 - x.2)) * ((starRingEnd ℂ) (↑((tn (u (p 0))) (u (p 1))) x) * ↑((tn (v (p 0))) (v (p 1))) x)) * ∏ x, ∫ (x_1 : Space), (starRingEnd ℂ) ((u (p x.succ.succ)) x_1) * (v (p x.succ.succ)) x_1
  rw [← integral_fintype_prod_volume_eq_prod, ← integral_prod_mul]; congr 1; ext x
  --> x : (Space × Space) × Cf 5
  --> ⊢ … = ↑(kr 0 (x.1.1 - x.1.2)) * ((starRingEnd ℂ) (↑((tn (u (p 0))) (u (p 1))) x.1) * ↑((tn (v (p 0))) (v (p 1))) x.1) * ∏ i, (starRingEnd ℂ) ((u (p i.succ.succ)) (x.2 i)) * (v (p i.succ.succ)) (x.2 i)
  simp only [b, c2_0, c2_1, pr, pr0, Fin.prod_univ_succ (n := 6), Fin.prod_univ_succ (n := 5)]
  --> ⊢ ↑(kr 0 (x.1.1 - x.1.2)) * ((starRingEnd ℂ) (((u ∘ ⇑p) 0) x.1.1 * (((u ∘ ⇑p) (Fin.succ 0)) (c2 x (Fin.succ 0)) * ∏ i, ((u ∘ ⇑p) i.succ.succ) (c2 x i.succ.succ))) * (((v ∘ ⇑p) 0) x.1.1 * (((v ∘ ⇑p) (Fin.succ 0)) (c2 x (Fin.succ 0)) * ∏ i, ((v ∘ ⇑p) i.succ.succ) (c2 x i.succ.succ)))) = …
  simp [c2, prod_mul_distrib]; ring
def hf : Sq S1 := Ov.comp Aop - ((2.42:ℝ):ℂ) • Ov - ((7:ℝ):ℂ) • F1 0 (ax (zc 0)) - ((4:ℝ):ℂ) • F1 0 (ax (zc 1))
lemma hf_ap (f g) : hf f g = Ov (Aop f) g - (2.42:ℝ) * Ov f g - (7:ℝ) * F1 0 (ax (zc 0)) f g - (4:ℝ) * F1 0 (ax (zc 1)) f g := rfl
lemma hf_ob (p q) : hf (ob 0 p) (ob 0 q) = ho p q := by
  have e (c d i j) : hf (gB 0 c i) (gB 0 d j) = (if c = d then hp (am c) i j else 0 : ℝ) := by
    have a : Ov (Aop (gB 0 c i)) (gB 0 d j) = _ := gd_eq 0 0 (k := 1) (ty := 1) (tz := 0) (by simp) (by simp) (by simp) c d i j
    --> a : (Ov (Aop (gB 0 c i))) (gB 0 d j) = ↑(if c = d then gd 0 0 1 (am c) 1 i 0 j else 0)
    have b (t) : F1 0 _ (gB 0 c i) (gB 0 d j) = _ := gd_eq 0 t (k := 0) (ty := 0) (tz := 0) (by simp) (by simp) (by simp) c d i j
    --> b : ∀ (t : ℕ), ((F1 0 (ax (zc t))) (gB 0 c i)) (gB 0 d j) = ↑(if c = d then gd 0 t 0 (am c) 0 i 0 j else 0)
    rw [hf_ap, a, b, b, gB_ov]; /-> ⊢ ↑(if c = d then gd 0 0 1 (am c) 1 i 0 j else 0) - ↑2.42 * ↑(if c = d then Sm 0 (am c) i j else 0) - ↑7 * ↑(if c = d then gd 0 0 0 (am c) 0 i 0 j else 0) - ↑4 * ↑(if c = d then gd 0 1 0 (am c) 0 i 0 j else 0) = … -/ split_ifs <;> simp [hp]
  unfold ob oc; rw [lin_lr hf fun _ _ _ _ => e ..]; congr 1; /-> ⊢ (∑ k ∈ range (cn 0 (am (ch (0 + 2) p))), co 0 (am (ch (0 + 2) p)) (lo (0 + 2) p) k * ∑ l ∈ range (cn 0 (am (ch (0 + 2) q))), co 0 (am (ch (0 + 2) q)) (lo (0 + 2) q) l * if ch (0 + 2) p = ch (0 + 2) q then hp (am (ch (0 + 2) p)) k l else 0) = ho p q -/ by_cases h : ch 2 p = ch 2 q <;> simp [ho, h]
lemma pr_E1 (u v i) : E1 i (pr u) (pr v) = hf (u i) (v i) * ∏ l, if l = i then 1 else Ov (u l) (v l) := by
  have a (c) : PP (Wg1 0 i c) (pr u) (pr v) = F1 0 c (u i) (v i) * _ := pr_1 u v i fun x => kr 0 (x-c)
  --> a : ∀ (c : Space), ((PP ⋯) (pr u)) (pr v) = ((F1 0 c) (u i)) (v i) * ∏ l, if l = i then 1 else (Ov (u l)) (v l)
  have b (k) : TT i k (pr u) (pr v) = Ov (d3 k (u i)) (d3 k (v i)) * ∏ l, if l = i then 1 else Ov (u l) (v l) := by
    simp only [TT_ap, pr, pr_d]; rw [pr_1 _ _ i fun _ => 1]; congr 1; /-> ⊢ ∫ (x : Space), ↑1 * ((starRingEnd ℂ) ((Function.update u i ((d3 k) (u i)) i) x) * (Function.update v i ((d3 k) (v i)) i) x) = (Ov ((d3 k) (u i))) ((d3 k) (v i)) -/ simp [Ov_ap]
    --> ⊢ (∏ l, if l = i then 1 else (Ov (Function.update u i ((d3 k) (u i)) l)) (Function.update v i ((d3 k) (v i)) l)) = …
    exact prod_congr rfl fun l _ => by split_ifs with h <;> simp [h]
  simp only [E1_ap, a, b, hf_ap, Aop_ov, ← sum_mul]; ring
def bD (a b : ℕ → ℕ) (i : ℕ) : ℕ := if a i = b i then 0 else 1
def mE (z : ℝ) (a b : ℕ → ℕ) : ℝ := let n := ∑ i ∈ range 7, bD a b i
  (if n = 0 then z else 0) + ∑ i ∈ range 7, ((if n = bD a b i then ho (a i) (b i) else 0) + ∑ j ∈ range i, if n = bD a b i + bD a b j then xV 0 (a i) (a j) (b i) (b j) else 0)
lemma mE_0 (z a b) (h : 2 < ∑ i ∈ range 7, bD a b i) : mE z a b = 0 := by
  have l (i) : bD a b i ≤ 1 := by unfold bD; /-> ⊢ (if a i = b i then 0 else 1) ≤ 1 -/ split_ifs <;> simp
  rw [mE, if_neg (by omega), zero_add]; refine sum_eq_zero fun i _ => ?_
  --> i : ℕ;  x✝ : i ∈ range 7
  --> ⊢ ((if ∑ i ∈ range 7, bD a b i = bD a b i then ho (a i) (b i) else 0) + ∑ j ∈ range i, if ∑ i ∈ range 7, bD a b i = bD a b i + bD a b j then xV 0 (a i) (a j) (b i) (b j) else 0) = 0
  have := l i; rw [if_neg (by omega), zero_add]; /-> this : bD a b i ≤ 1  ⊢ (∑ j ∈ range i, if ∑ i ∈ range 7, bD a b i = bD a b i + bD a b j then xV 0 (a i) (a j) (b i) (b j) else 0) = 0 -/ exact sum_eq_zero fun j _ => if_neg (by have := l j; /-> j : ℕ;  x✝ : j ∈ range i;  this : bD a b j ≤ 1  ⊢ ¬∑ i ∈ range 7, bD a b i = bD a b i + bD a b j -/ omega)
lemma mE_eq (hF : Facts) (z) (a b : ℕ → ℕ) (ha : ∀ i : Fin 7, a i < tot 2) (hb : ∀ i : Fin 7, b i < tot 2) : En z (pr fun i => ob 0 (a i)) (pr fun i => ob 0 (b i)) = mE z a b := by
  have o (i : Fin 7) := ob_on hF (s := 0) (by simp) _ (ha i) _ (hb i)
  --> o : ∀ (i : Fin 7), (Ov (ob 0 (a ↑i))) (ob 0 (b ↑i)) = ↑(dl (a ↑i) (b ↑i))
  have P (S : Finset (Fin 7)) : (∏ l, if l ∈ S then 1 else Ov (ob 0 (a l)) (ob 0 (b l))) = if ∑ i ∈ range 7, bD a b i = ∑ i ∈ S, bD a b i then 1 else 0 := by
    rw [sum_range, ← sum_add_sum_compl S]; simp only [Nat.add_eq_left, sum_eq_zero_iff, o, dl, bD]
    --> ⊢ (∏ x, if x ∈ S then 1 else ↑↑(if a ↑x = b ↑x then 1 else 0)) = if ∀ i ∈ Sᶜ, (if a ↑i = b ↑i then 0 else 1) = 0 then 1 else 0
    split_ifs with h
    --> h : ∀ i ∈ Sᶜ, (if a ↑i = b ↑i then 0 else 1) = 0
    --> ⊢ (∏ x, if x ∈ S then 1 else ↑↑(if a ↑x = b ↑x then 1 else 0)) = 1
    · exact prod_eq_one fun l _ => by have := h l; /-> l : Fin 7;  x✝ : l ∈ univ;  this : l ∈ Sᶜ → (if a ↑l = b ↑l then 0 else 1) = 0  ⊢ (if l ∈ S then 1 else ↑↑(if a ↑l = b ↑l then 1 else 0)) = 1 -/ split_ifs <;> simp_all
    --> h : ¬∀ i ∈ Sᶜ, (if a ↑i = b ↑i then 0 else 1) = 0
    --> ⊢ (∏ x, if x ∈ S then 1 else ↑↑(if a ↑x = b ↑x then 1 else 0)) = 0
    · simp at h; obtain ⟨l, x, y⟩ := h; /-> l : Fin 7;  x : l ∉ S;  y : ¬a ↑l = b ↑l -/ exact prod_eq_zero (mem_univ l) (by simp [x, y])
  rw [En_ap, mE, Complex.ofReal_add, Complex.ofReal_sum, sum_range (M := ℂ)]; congr 1
  --> ⊢ ↑z * ((PP Wg0) (pr fun i => ob 0 (a ↑i))) (pr fun i => ob 0 (b ↑i)) = ↑(if ∑ i ∈ range 7, bD a b i = 0 then z else 0)
  · have e (u v) : PP Wg0 (pr u) (pr v) = ∏ l, Ov (u l) (v l) := by
      simp only [Ov_ap]; rw [← integral_fintype_prod_volume_eq_prod]; /-> ⊢ ((PP Wg0) (pr u)) (pr v) = ∫ (x : Fin 7 → Space), ∏ i, (starRingEnd ℂ) ((u i) (x i)) * (v i) (x i) -/ simp [PP_ap, pr, pr0, prod_mul_distrib]
    have := P ∅; simp only [notMem_empty, if_false, sum_empty] at this
    --> this : ∏ x, (Ov (ob 0 (a ↑x))) (ob 0 (b ↑x)) = if ∑ i ∈ range 7, bD a b i = 0 then 1 else 0
    rw [e, this]; /-> ⊢ (↑z * if ∑ i ∈ range 7, bD a b i = 0 then 1 else 0) = ↑(if ∑ i ∈ range 7, bD a b i = 0 then z else 0) -/ split_ifs with h <;> simp only [h, if_true, if_false] <;> simp
  --> ⊢ ∑ i, (((E1 i) (pr fun i => ob 0 (a ↑i))) (pr fun i => ob 0 (b ↑i)) + ∑ j < i, ((PP ⋯) (pr fun i => ob 0 (a ↑i))) (pr fun i => ob 0 (b ↑i))) = ∑ i, ↑((if ∑ i ∈ range 7, bD a b i = bD a b ↑i then ho (a ↑i) (b ↑i) else 0) + ∑ j ∈ range ↑i, if ∑ i ∈ range 7, bD a b i = bD a b ↑i + bD a b j then xV 0 (a ↑i) (a j) (b ↑i) (b j) else 0)
  refine sum_congr rfl fun i _ => ?_
  --> i : Fin 7;  x✝ : i ∈ univ
  --> ⊢ ((E1 i) (pr fun i => ob 0 (a ↑i))) (pr fun i => ob 0 (b ↑i)) + ∑ j < i, ((PP ⋯) (pr fun i => ob 0 (a ↑i))) (pr fun i => ob 0 (b ↑i)) = ↑((if ∑ i ∈ range 7, bD a b i = bD a b ↑i then ho (a ↑i) (b ↑i) else 0) + ∑ j ∈ range ↑i, if ∑ i ∈ range 7, bD a b i = bD a b ↑i + bD a b j then xV 0 (a ↑i) (a j) (b ↑i) (b j) else 0)
  rw [Complex.ofReal_add, Complex.ofReal_sum]; congr 1
  --> ⊢ ((E1 i) (pr fun i => ob 0 (a ↑i))) (pr fun i => ob 0 (b ↑i)) = ↑(if ∑ i ∈ range 7, bD a b i = bD a b ↑i then ho (a ↑i) (b ↑i) else 0)
  · have := P {i}; simp only [mem_singleton, sum_singleton] at this
    --> this : (∏ x, if x = i then 1 else (Ov (ob 0 (a ↑x))) (ob 0 (b ↑x))) = if ∑ i ∈ range 7, bD a b i = bD a b ↑i then 1 else 0
    rw [pr_E1, this, hf_ob]; /-> ⊢ (↑(ho (a ↑i) (b ↑i)) * if ∑ i ∈ range 7, bD a b i = bD a b ↑i then 1 else 0) = … -/ split_ifs <;> simp
  --> ⊢ … = ∑ i_1 ∈ range ↑i, ↑(if ∑ i ∈ range 7, bD a b i = bD a b ↑i + bD a b i_1 then xV 0 (a ↑i) (a i_1) (b ↑i) (b i_1) else 0)
  rw [← Nat.Iio_eq_range i, ← Fin.map_valEmbedding_Iio, sum_map]; refine sum_congr rfl fun j h => ?_
  --> j : Fin 7;  h : j ∈ Iio i
  --> ⊢ … = ↑(if ∑ i ∈ range 7, bD a b i = bD a b ↑i + bD a b (Fin.valEmbedding j) then xV 0 (a ↑i) (a (Fin.valEmbedding j)) (b ↑i) (b (Fin.valEmbedding j)) else 0)
  have h := (mem_Iio.1 h).ne'
  --> h : i ≠ j
  have := P {i, j}; simp only [mem_singleton, mem_insert, sum_pair h] at this
  --> this : (∏ x, if x = i ∨ x = j then 1 else (Ov (ob 0 (a ↑x))) (ob 0 (b ↑x))) = if ∑ i ∈ range 7, bD a b i = bD a b ↑i + bD a b ↑j then 1 else 0
  rw [pr_2 _ _ h, this, xV_eq hF (s := 0) (by simp) (ha i) (ha j) (hb i) (hb j), Fin.valEmbedding_apply]; /-> ⊢ (↑(xV 0 (a ↑i) (a ↑j) (b ↑i) (b ↑j)) * if ∑ i ∈ range 7, bD a b i = bD a b ↑i + bD a b ↑j then 1 else 0) = ↑(if ∑ i ∈ range 7, bD a b i = bD a b ↑i + bD a b ↑j then xV 0 (a ↑i) (a ↑j) (b ↑i) (b ↑j) else 0) -/ split_ifs <;> simp
lemma upper_eq (hF : Facts) (z) : upper z = ∑ J ∈ range nd, dc J * ∑ I ∈ range nd, dc I * ∑ t ∈ range 144, sg t * mE z (dt I) fun i => dt J (pm t i) := by
  have : upper z = ∑ J ∈ range nd, dc J * ∑ I ∈ range nd, if 2 < ∑ i ∈ range 7, miss J (i/4) (dt I i) then 0 else dc I * ∑ t ∈ range 144,
    if 2 < ∑ i ∈ range 7, bD (dt I) (fun i => dt J (pm t i)) i then 0 else sg t * mE z (dt I) fun i => dt J (pm t i) := by
    simp only [upper, mE, bD, xV, x4, x3, x2, x1, xB, xA, Nat.zero_add]; try rfl
  rw [this]; refine sc fun J _ => congrArg _ (sc fun I _ => ?_); split_ifs with h
  --> J : ℕ;  x✝¹ : J < nd;  I : ℕ;  x✝ : I < nd;  h : 2 < ∑ i ∈ range 7, miss J (i / 4) (dt I i)
  --> ⊢ 0 = dc I * ∑ t ∈ range 144, sg t * mE z (dt I) fun i => dt J (pm t i)
  · rw [sum_eq_zero, mul_zero]; intro t ht
    --> t : ℕ;  ht : t ∈ range 144  ⊢ (sg t * mE z (dt I) fun i => dt J (pm t i)) = 0
    rw [mE_0, mul_zero]; refine h.trans_le (sum_le_sum fun i hi => ?_)
    --> i : ℕ;  hi : i ∈ range 7  ⊢ miss J (i / 4) (dt I i) ≤ bD (dt I) (fun i => dt J (pm t i)) i
    have k := fa4 hF t (mem_range.1 ht) i (mem_range.1 hi)
    --> k : pm t i < 7 ∧ pm t i / 4 = i / 4 ∧ ∀ j < 7, i = j ∨ pm t i ≠ pm t j
    unfold bD miss; split_ifs with e
    --> e : dt I i = (fun i => dt J (pm t i)) i
    --> ⊢ (∏ l ∈ range 7, if l / 4 = i / 4 ∧ dt J l = dt I i then 0 else 1) ≤ 0
    · exact le_of_eq (prod_eq_zero (mem_range.2 k.1) (by simp [k.2.1, e]))
    --> e : ¬dt I i = (fun i => dt J (pm t i)) i
    --> ⊢ (∏ l ∈ range 7, if l / 4 = i / 4 ∧ dt J l = dt I i then 0 else 1) ≤ 1
    · exact prod_le_one' fun _ _ => by split_ifs <;> simp
  --> J : ℕ;  x✝¹ : J < nd;  I : ℕ;  x✝ : I < nd;  h : ¬2 < ∑ i ∈ range 7, miss J (i / 4) (dt I i)
  --> ⊢ (dc I * ∑ t ∈ range 144, if 2 < ∑ i ∈ range 7, bD (dt I) (fun i => dt J (pm t i)) i then 0 else …) = dc I * ∑ t ∈ range 144, sg t * mE z (dt I) fun i => dt J (pm t i)
  · refine congrArg _ (sc fun t _ => ?_); split_ifs with h; rw [mE_0 _ _ _ h, mul_zero]; /-> t : ℕ;  x✝ : t < 144;  h : ¬2 < ∑ i ∈ range 7, bD (dt I) (fun i => dt J (pm t i)) i  ⊢ (sg t * mE z (dt I) fun i => dt J (pm t i)) = sg t * mE z (dt I) fun i => dt J (pm t i) -/ rfl
theorem upperB (hF : Facts) : ¬ ∀ ψ, Mol.IsState ψ → eU ≤ Mol.energy ψ := fun H => by
  --> ⊢ False
  have ep (t : Fin 144) : ∃ p : Pm, ∀ i, (p i).1 = pm t i :=
    ⟨.ofBijective (fun i => ⟨pm t i, (fa4 hF t t.2 i i.2).1⟩) (Finite.injective_iff_bijective.1 fun i j h => Fin.ext (((fa4 hF t t.2 i i.2).2.2 j j.2).resolve_right (not_not.2 (congrArg Fin.val h)))), fun _ => rfl⟩
  choose p hp using ep
  --> p : Fin 144 → Pm;  hp : ∀ (t : Fin 144) (i : Fin 7), ↑((p t) i) = pm ↑t ↑i
  let A (u : Fin 7 → S1) : NS := ∑ t : Fin 144, (sg t : ℂ) • pr (u ∘ p t)
  have pa (s : Fin 144) (u) : pe (p s) (A u) = (sg s : ℂ) • A u := by
    have M (t : Fin 144) := fa5 hF t t.2 s s.2
    --> M : ∀ (t : Fin 144), mu ↑t ↑s < 144 ∧ sg (mu ↑t ↑s) = sg ↑t * sg ↑s ∧ (∀ i < 7, pm (mu ↑t ↑s) i = pm (↑t) (pm (↑s) i)) ∧ ∀ v < 144, ↑t = v ∨ mu ↑t ↑s ≠ mu v ↑s
    let m (t : Fin 144) : Fin 144 := ⟨mu t s, (M t).1⟩
    have b : m.Bijective := Finite.injective_iff_bijective.1 fun t v h => Fin.ext (((M t).2.2.2 v v.2).resolve_right (not_not.2 (congrArg Fin.val h)))
    simp only [A, map_sum, smul_sum]; rw [← b.sum_comp]; refine sum_congr rfl fun t _ => ?_
    --> t : Fin 144;  x✝ : t ∈ univ
    --> ⊢ (pe (p s)) (↑(sg ↑(m t)) • pr (u ∘ ⇑(p (m t)))) = ↑(sg ↑s) • ↑(sg ↑t) • pr (u ∘ ⇑(p t))
    have : u ∘ p (m t) = (u ∘ p t) ∘ p s := funext fun i => congrArg u (Fin.ext (by simp only [hp]; /-> i : Fin 7  ⊢ pm ↑(m t) ↑i = pm (↑t) (pm ↑s ↑i) -/ exact (M t).2.2.1 i i.2))
    rw [this, map_smul, pr_p, smul_smul, (M t).2.1, mul_comm, Complex.ofReal_mul]
  let u (I : ℕ) (i : Fin 7) := ob 0 (dt I i)
  have e (z) (I) (hI : I < nd) (J) (hJ : J < nd) : En z (A (u I)) (A (u J)) = (144 * ∑ t ∈ range 144, sg t * mE z (dt I) fun i => dt J (pm t i) : ℝ) := by
    have a (t : Fin 144) : En z ((sg t : ℂ) • pr (u I ∘ p t)) (A (u J)) = En z (pr (u I)) (A (u J)) := by
      rw [← En_p z (p t), map_smul, pr_p, pa, Sq.ss, fa6 hF t t.2]; /-> ⊢ ↑1 * ((En z) (pr (u I))) (A (u J)) = ((En z) (pr (u I))) (A (u J)) -/ simp
    refine (congrArg (· (A (u J))) (map_sum (En z) _ _)).trans ?_
    --> ⊢ (∑ x, (En z) (↑(sg ↑x) • pr (u I ∘ ⇑(p x)))) (A (u J)) = …
    simp only [LinearMap.sum_apply, a, sum_const, card_univ, Fintype.card_fin, nsmul_eq_mul, sum_range]; push_cast; refine congrArg _ ?_
    --> ⊢ ((En z) (pr (u I))) (A (u J)) = ∑ x, ↑(sg ↑x) * ↑(mE z (dt I) fun i => dt J (pm (↑x) i))
    rw [map_sum]; refine sum_congr rfl fun t _ => ?_
    --> t : Fin 144;  x✝ : t ∈ univ
    --> ⊢ ((En z) (pr (u I))) (↑(sg ↑t) • pr (u J ∘ ⇑(p t))) = ↑(sg ↑t) * ↑(mE z (dt I) fun i => dt J (pm (↑t) i))
    rw [map_smul, ← mE_eq hF z (dt I) (fun i => dt J (pm t i)) (fun i => fa3 hF I hI i i.2) fun i => fa3 hF J hJ _ (fa4 hF t t.2 i i.2).1]; /-> ⊢ ↑(sg ↑t) • ((En z) (pr (u I))) (pr (u J ∘ ⇑(p t))) = ↑(sg ↑t) * ((En z) (pr fun i => ob 0 (dt I ↑i))) (pr fun i => ob 0 (dt J (pm ↑t ↑i))) -/ simp only [u, Function.comp_def, hp, smul_eq_mul]
  clear_value A
  have v := var3 H (lin nd dc fun I => A (u I)) fun i j a b => by
    --> i j : Fin 7;  a : i ≠ j;  b : ↑i < 4 ↔ ↑j < 4
    --> ⊢ (pe (Equiv.swap i j)) (lin nd dc fun I => A (u I)) = -lin nd dc fun I => A (u I)
    obtain h|h|⟨l, s, h⟩ := fa7 hF i i.2 j j.2; exact absurd (Fin.ext h) a; /-> h : ↑i / 4 ≠ ↑j / 4 -/ omega
    --> l : sw ↑i ↑j < 144;  s : sg (sw ↑i ↑j) = -1
    --> h : ∀ k < 7, pm (sw ↑i ↑j) k = if k = ↑i then ↑j else if k = ↑j then ↑i else k
    have : Equiv.swap i j = p ⟨_, l⟩ := by ext k; rw [hp, h k k.2, Equiv.swap_apply_def]; simp only [Fin.val_inj]; /-> k : Fin 7  ⊢ ↑(if k = i then j else if k = j then i else k) = if k = i then ↑j else if k = j then ↑i else ↑k -/ split_ifs <;> rfl
    --> this : Equiv.swap i j = p ⟨sw ↑i ↑j, l⟩
    simp only [this, lin, map_sum, map_smul, pa, s, ← sum_neg_distrib]; /-> ⊢ ∑ x ∈ range nd, ↑(dc x) • ↑(-1) • A (u x) = ∑ x ∈ range nd, -(↑(dc x) • A (u x)) -/ exact sc fun _ _ => by push_cast; /-> x✝¹ : ℕ;  x✝ : x✝¹ < nd  ⊢ ↑(dc x✝¹) • -1 • A (u x✝¹) = -(↑(dc x✝¹) • A (u x✝¹)) -/ module
  --> v : 0 ≤ (((En (28 / 2.7 - eU)) (lin nd dc fun I => A (u I))) (lin nd dc fun I => A (u I))).re
  rw [lin_r _ _ _ _ fun J hJ => lin_l _ _ _ _ _ fun I hI => e _ I hI J hJ, Complex.ofReal_re] at v
  --> v : 0 ≤ ∑ k ∈ range nd, dc k * ∑ k_1 ∈ range nd, dc k_1 * (144 * ∑ t ∈ range 144, sg t * mE (28 / 2.7 - eU) (dt k_1) fun i => dt k (pm t i))
  simp only [mul_left_comm _ (144:ℝ), ← mul_sum, ← upper_eq hF] at v
  --> v : 0 ≤ 144 * upper (28 / 2.7 - eU)
  linarith [fa8 hF]
end

section
open Numerics
abbrev Sn := Fin 7 → Bool
def zp {n} (s : Fin n → Bool) (x : Cf n) : List XX := .ofFn fun i => (s i, x i)
lemma zp_c {n} (a) (s : Fin n → Bool) (x v) : zp (Fin.cons a s) (Fin.cons x v) = (a, x) :: zp s v := by simp [zp, List.ofFn_succ]
lemma BB_sp (n) (F G : Fk) : HI (fun (s : Fin n → Bool) x => ri (F.1 (zp s x)) (G.1 (zp s x))) (n.factorial * BB n F G) := by
  have b (F : Fk) (s : Fin n → Bool) : Bd wc fun x => F.1 (zp s x) := (F.2.1 n).comp (e := fun (x : Cf n) i => (s i, x i)) (by fun_prop)
  refine (HI.re fun s => ((b F s).cm (b G s) wc_b).int wc_i).eq (fun _ _ => rfl) ?_
  --> ⊢ ∑ s, (∫ (x : Cf n), (starRingEnd ℂ) (↑F (zp s x)) * ↑G (zp s x)).re = ↑n.factorial * ((BB n) F) G
  have m : MeasurePreserving (MeasurableEquiv.arrowProdEquivProdArrow Bool Space (Fin n)).symm (volume.prod volume) := (volume_measurePreserving_arrowProdEquivProdArrow Bool Space (Fin n)).symm
  rw [BB_ap, mul_div_cancel₀ _ (by positivity), ← Complex.re_sum, In, ← m.integral_comp', integral_prod, integral_fintype .of_finite]
  --> ⊢ (∑ i, ∫ (x : Cf n), (starRingEnd ℂ) (↑F (zp i x)) * ↑G (zp i x)).re = (∑ x, volume.real {x} • ∫ (y : Fin n → Space), (starRingEnd ℂ) (↑F (List.ofFn ((MeasurableEquiv.arrowProdEquivProdArrow Bool Space (Fin n)).symm (x, y)))) * ↑G (List.ofFn ((MeasurableEquiv.arrowProdEquivProdArrow Bool Space (Fin n)).symm (x, y)))).re
  · congr 1; refine sum_congr rfl fun s _ => ?_
    --> s : Fin n → Bool;  x✝ : s ∈ univ
    --> ⊢ ∫ (x : Cf n), (starRingEnd ℂ) (↑F (zp s x)) * ↑G (zp s x) = volume.real {s} • ∫ (y : Fin n → Space), (starRingEnd ℂ) (↑F (List.ofFn (… (s, y)))) * ↑G (List.ofFn (… (s, y)))
    have : (volume : Measure (Fin n → Bool)).real {s} = 1 := by
      change ((Measure.pi fun _ => Measure.count) {s}).toReal = 1; /-> ⊢ ((Measure.pi fun x => Measure.count) {s}).toReal = 1 -/ simp
    rw [this, one_smul]; /-> ⊢ ∫ (x : Cf n), (starRingEnd ℂ) (↑F (zp s x)) * ↑G (zp s x) = ∫ (y : Fin n → Space), (starRingEnd ℂ) (↑F (List.ofFn ((MeasurableEquiv.arrowProdEquivProdArrow Bool Space (Fin n)).symm (s, y)))) * ↑G (List.ofFn ((MeasurableEquiv.arrowProdEquivProdArrow Bool Space (Fin n)).symm (s, y))) -/ rfl
  --> ⊢ Integrable (fun x => (starRingEnd ℂ) (↑F (List.ofFn ((MeasurableEquiv.arrowProdEquivProdArrow Bool Space (Fin n)).symm x))) * ↑G (List.ofFn ((MeasurableEquiv.arrowProdEquivProdArrow Bool Space (Fin n)).symm x))) (volume.prod volume)
  · exact (m.integrable_comp_emb (MeasurableEquiv.measurableEmbedding _)).2 (F.2.1.I G.2.1 n)
lemma HI.cons {n} {X : Type} [MeasureSpace X] {f : (Fin (n+1) → Bool) → X → ℝ} {r : Bool → ℝ} (h : ∀ a, HI (fun s => f (Fin.cons a s)) (r a)) : HI f (∑ a, r a) :=
  ⟨Fin.consCases fun a s => (h a).1 s, by rw [← (Fin.consEquiv fun _ => Bool).sum_comp, Fintype.sum_prod_type]; /-> ⊢ ∑ x, ∑ y, ∫ (x_1 : X), f ((Fin.consEquiv fun x => Bool) (x, y)) x_1 = ∑ a, r a -/ exact sum_congr rfl fun a _ => (h a).2⟩
lemma HI.fub {X Y : Type} [MeasureSpace X] [MeasureSpace Y] [SigmaFinite (volume : Measure X)] [SigmaFinite (volume : Measure Y)] {c : X × Y → Cf 7}
    (he : ∃ e : (X × Y) ≃ᵐ Cf 7, MeasurePreserving e (volume.prod volume) ∧ ∀ p, e p = c p) {f : Sn → Cf 7 → ℂ} (h : ∀ s, Integrable (f s)) :
    HI (fun s y => (∫ x, f s (c (x, y))).re) (∑ s, (∫ x, f s x).re) := by
  obtain ⟨e, a, b⟩ := he; simp only [← b]
  --> e : X × Y ≃ᵐ Cf 7;  a : MeasurePreserving (⇑e) (volume.prod volume) volume
  --> b : ∀ (p : X × Y), e p = c p
  --> ⊢ HI (fun s y => (∫ (x : X), f s (e (x, y))).re) (∑ s, (∫ (x : Cf 7), f s x).re)
  have I (s) : Integrable (fun p => f s (e p)) _ := (a.integrable_comp_emb e.measurableEmbedding).2 (h s)
  --> I : ∀ (s : Sn), Integrable (fun p => f s (e p)) (volume.prod volume)
  exact (HI.re fun s => (I s).integral_prod_right).eq (fun _ _ => rfl) (sum_congr rfl fun s _ => by rw [← integral_prod_symm _ (I s), a.integral_comp'])
lemma slice1 (f : NS) (c : HasCompactSupport f.1) (v : Cf 6) : ∃ g : S1, ∀ x, g x = f.1 (Fin.cons x v) := by
  refine ⟨HasCompactSupport.toSchwartzMap (f := fun x => f.1 (Fin.cons x v)) (.intro (c.image (continuous_apply 0)) fun x h => image_eq_zero_of_notMem_tsupport fun k => h ⟨_, k, rfl⟩) (ContDiff.comp f.2.1 (contDiff_pi.2 (Fin.cases ?_ fun i => ?_))), fun _ => rfl⟩ <;> simp <;> fun_prop
section
variable (hF : Facts) (Ψ : Sn → NS) (F : Fk) (h : ∀ s x, (Ψ s).1 x = F.1 (zp s x))
include hF h
lemma low0 : ∑ s, (PP Wg0 (Ψ s) (Ψ s)).re = 5040 * BB 7 F F := by
  refine (HI.re fun s => Wg0.I (Ψ s).2.2.1 (Ψ s).2.2.1).2.symm.trans ?_
  --> ⊢ ∑ s, ∫ (x : Cf 7), (fun s x => (↑1 * ((starRingEnd ℂ) (↑(Ψ s) x) * ↑(Ψ s) x)).re) s x = 5040 * ((BB 7) F) F
  simpa [h, ri, Nat.factorial] using (BB_sp 7 F F).2
lemma low1 (c : ∀ s, HasCompactSupport (Ψ s).1) : 720 * (∑ p ∈ range (tot 3), ∑ q ∈ range (tot 3), hO p q * gam F (ob 1 p) (ob 1 q) + ∑ j ∈ range 6, ∑ c ∈ range 13, ∑ s ∈ range (nb (am c)), gam F (uA j c s) (uA j c s))
    ≤ ∑ s, (E1 0 (Ψ s) (Ψ s)).re + 2.42 * ∑ s, (PP Wg0 (Ψ s) (Ψ s)).re := by
  choose g hg using fun s => slice1 (Ψ s) (c s)
  --> g : Sn → Cf 6 → S1;  hg : ∀ (s : Sn) (v : Cf 6) (x : Space), (g s v) x = ↑(Ψ s) (Fin.cons x v)
  have G (a b) : HI (fun s v => ri (Ov a (g s v)) (Ov b (g s v))) (720 * gam F a b) := by
    rw [gam, mul_sum]; /-> ⊢ HI (fun s v => ri ((Ov a) (g s v)) ((Ov b) (g s v))) (∑ i, 720 * ((BB 6) ((aa a i) F)) ((aa b i) F)) -/ exact HI.cons fun t => (BB_sp 6 (aa a t F) (aa b t F)).eq (fun s v => by simp only [aa_ap, Ov_ap, hg, h, zp_c]) (by norm_num [Nat.factorial])
  have P (k c) : HI (fun s v => (F1 k c (g s v) (g s v)).re) (∑ s, (PP (Wg1 k 0 c) (Ψ s) (Ψ s)).re) :=
    (HI.fub (cons_e Space 6) fun s => (Wg1 k 0 c).I (Ψ s).2.2.1 (Ψ s).2.2.1).eq (fun s v => by simp only [F1_ap, hg, Fin.cons_zero]) rfl
  have N : HI (fun s v => (Ov (g s v) (g s v)).re) (∑ s, (PP Wg0 (Ψ s) (Ψ s)).re) := P 1 0
  have D (s v k x) : d3 k (g s v) x = Df 0 k (Ψ s).1 (Fin.cons x v) := dS_eq _ _ _ ((Df_has (Ψ s).2.1 ..).congr_of_eventuallyEq (.of_forall fun t => by
    --> s : Sn;  v : Cf 6;  k : Fin 3;  x : Space;  t : ℝ
    --> ⊢ (fun t => (g s v) (x + t • e3 k)) t = (fun t => ↑(Ψ s) (Fin.cons x v + t • Pi.single 0 (e3 k))) t
    simp only [hg]; /-> ⊢ ↑(Ψ s) (Fin.cons (x + t • e3 k) v) = ↑(Ψ s) (Fin.cons x v + t • Pi.single 0 (e3 k)) -/ exact congrArg _ (funext (Fin.cases (by simp) (by simp)))))
  have T (k) : HI (fun s v => (Ov (d3 k (g s v)) (d3 k (g s v))).re) (∑ s, (TT 0 k (Ψ s) (Ψ s)).re) :=
    (HI.fub (cons_e Space 6) fun s => Wg0.I ((Ψ s).2.2.2 0 k) ((Ψ s).2.2.2 0 k)).eq (fun s v => by simp [Ov_ap, D]) rfl
  have := ((HI.sum (range (tot 3)) fun p => HI.sum (range (tot 3)) fun q => (G (ob 1 p) (ob 1 q)).mul (hO p q)).add (HI.sum (range 6) fun j => HI.sum (range 13) fun c => HI.sum (range (nb (am c))) fun s => G (uA j c s) (uA j c s))).le
    ((((N.mul 2.42).add ((HI.sum univ T).mul (1/2))).sub ((P 0 (ax (zc 0))).mul 7)).sub ((P 0 (ax (zc 1))).mul 4)) fun s v => by
      --> s : Sn;  v : Cf 6  ⊢ (long)
      simpa only [Aop_ov, Complex.add_re, Complex.re_ofReal_mul, Complex.re_sum, qf] using one_el hF (g s v)
  --> this : ∑ i ∈ range (tot 3), ∑ i_1 ∈ range (tot 3), hO i i_1 * (720 * gam F (ob 1 i) (ob 1 i_1)) + ∑ i ∈ range 6, ∑ i_1 ∈ range 13, ∑ i_2 ∈ range (nb (am i_1)), 720 * gam F (uA i i_1 i_2) (uA i i_1 i_2) ≤ 2.42 * ∑ s, (((PP Wg0) (Ψ s)) (Ψ s)).re + 1 / 2 * ∑ i, ∑ s, (((TT 0 i) (Ψ s)) (Ψ s)).re - 7 * ∑ s, (((PP ⋯) (Ψ s)) (Ψ s)).re - 4 * ∑ s, (((PP ⋯) (Ψ s)) (Ψ s)).re
  simp only [mul_left_comm _ (720:ℝ), E1_ap, Complex.add_re, Complex.sub_re, Complex.re_ofReal_mul, Fin.sum_univ_three, sum_add_distrib, sum_sub_distrib, ← mul_sum] at this ⊢
  --> this : 720 * ∑ i ∈ range (tot 3), ∑ i_1 ∈ range (tot 3), hO i i_1 * gam F (ob 1 i) (ob 1 i_1) + 720 * ∑ i ∈ range 6, ∑ i_1 ∈ range 13, ∑ i_2 ∈ range (nb (am i_1)), gam F (uA i i_1 i_2) (uA i i_1 i_2) ≤ … + 1 / 2 * (∑ s, (((TT 0 0) (Ψ s)) (Ψ s)).re + ∑ s, (((TT 0 1) (Ψ s)) (Ψ s)).re + ∑ s, (((TT 0 2) (Ψ s)) (Ψ s)).re) - 7 * ∑ s, (((PP ⋯) (Ψ s)) (Ψ s)).re - 4 * ∑ s, (((PP ⋯) (Ψ s)) (Ψ s)).re
  --> ⊢ … ≤ 1 / 2 * (∑ x, (((TT 0 0) (Ψ x)) (Ψ x)).re + ∑ x, (((TT 0 1) (Ψ x)) (Ψ x)).re + ∑ x, (((TT 0 2) (Ψ x)) (Ψ x)).re) - 7 * ∑ i, (((PP ⋯) (Ψ i)) (Ψ i)).re - 4 * ∑ i, (((PP ⋯) (Ψ i)) (Ψ i)).re + …
  linarith
lemma low2 : 240 * (∑ p ∈ range (tot 3), ∑ q ∈ range (tot 3), ∑ r ∈ range (tot 3), ∑ s ∈ range (tot 3), X2 p q r s * Gam F (ob 1 p) (ob 1 q) (ob 1 r) (ob 1 s) - ∑ j ∈ range 6, ∑ c ∈ range 13, ∑ s ∈ range (nb (am c)), gam F (uA j c s) (uA j c s))
    ≤ ∑ s, (PP (Wg2 0 1) (Ψ s) (Ψ s)).re := by
  let g (s : Sn) (v : Cf 5) : S2 := ⟨fun x => (Ψ s).1 (c2 (x, v)), ((Ψ s).2.2.1.comp (e := fun x => c2 (x, v)) (by unfold c2; fun_prop)).mono (wc v) (wc_b v).1 fun x => by rw [wc_c2, mul_comm]⟩
  have A (a b t u s v) : F2 1 (tn a b) (g (Fin.cons t (Fin.cons u s)) v) = (aa b u (aa a t F)).1 (zp s v) := by
    simp only [F2_ap, kr, Complex.ofReal_one, one_mul]
    --> ⊢ ∫ (x : Space × Space), (starRingEnd ℂ) (↑((tn a) b) x) * ↑(g (Fin.cons t (Fin.cons u s)) v) x = ↑((aa b u) ((aa a t) F)) (zp s v)
    rw [Measure.volume_eq_prod, integral_prod_symm _ ((Bd.cm (tn a b).2 (g _ v).2 w2_b).int (wt_i.mul_prod wt_i))]
    --> ⊢ ∫ (y : Space), ∫ (x : Space), (starRingEnd ℂ) (↑((tn a) b) (x, y)) * ↑(g (Fin.cons t (Fin.cons u s)) v) (x, y) ∂volume ∂volume = ↑((aa b u) ((aa a t) F)) (zp s v)
    simp only [aa_ap, ← integral_const_mul, g, h, c2, zp_c, tn_ap, map_mul, mul_assoc, mul_left_comm]
  have B (a b : S2) (U V : Bool → Bool → Fk) (ha : ∀ t u s v, F2 1 a (g (Fin.cons t (Fin.cons u s)) v) = (U t u).1 (zp s v)) (hb : ∀ t u s v, F2 1 b (g (Fin.cons t (Fin.cons u s)) v) = (V t u).1 (zp s v)) :
      HI (fun s v => ri (F2 1 a (g s v)) (F2 1 b (g s v))) (120 * ∑ t, ∑ u, BB 5 (U t u) (V t u)) := by
    simp only [mul_sum]; /-> ⊢ HI (fun s v => ri (((F2 1) a) (g s v)) (((F2 1) b) (g s v))) (∑ x, ∑ i, 120 * ((BB 5) (U x i)) (V x i)) -/ exact HI.cons fun t => HI.cons fun u => (BB_sp 5 (U t u) (V t u)).eq (fun s v => by rw [ha, hb]) (by norm_num [Nat.factorial])
  have G (p q r s) : HI _ (120 * Gam F (ob 1 p) (ob 1 q) (ob 1 r) (ob 1 s)) := B _ _ _ _ (A (ob 1 p) (ob 1 q)) (A (ob 1 r) (ob 1 s))
  --> G : ∀ (p q r s : ℕ), HI (fun s_1 v => ri (((F2 1) ((tn (ob 1 p)) (ob 1 q))) (g s_1 v)) (((F2 1) ((tn (ob 1 r)) (ob 1 s))) (g s_1 v))) (120 * Gam F (ob 1 p) (ob 1 q) (ob 1 r) (ob 1 s))
  let S := (range 13).sigma fun c => range (nb (am c))
  let U (j t u) := ∑ i ∈ S, (aa (uB j i.1 i.2) u (aa (uA j i.1 i.2) t F) + aa (uA j i.1 i.2) u (aa (uB j i.1 i.2) t F))
  have AU (j t u s v) : F2 1 (uP j) (g (Fin.cons t (Fin.cons u s)) v) = (U j t u).1 (zp s v) := by
    let e : Fk →+ ℂ := ⟨⟨fun F => F.1 (zp s v), rfl⟩, fun _ _ => rfl⟩
    have k (F : Fk) : F.1 (zp s v) = e F := rfl
    simp only [uP, U, S, sum_sigma, map_sum, map_add, LinearMap.sum_apply, LinearMap.add_apply, A, k]
  have P : HI (fun s v => (F2 0 (g s v) (g s v)).re) (∑ s, (PP (Wg2 0 1) (Ψ s) (Ψ s)).re) := (HI.fub c2_e fun s => (Wg2 0 1).I (Ψ s).2.2.1 (Ψ s).2.2.1).eq (fun _ _ => rfl) rfl
  have a := (HI.sum (range (tot 3) ×ˢ range (tot 3)) fun i => HI.sum (range (tot 3) ×ˢ range (tot 3)) fun j => (G i.1 i.2 j.1 j.2).mul (X2 i.1 i.2 j.1 j.2 + X2 i.2 i.1 j.2 j.1)).le
    (P.add (HI.sum (range 6) fun j => (B _ _ _ _ (AU j) (AU j)).mul (2*pen j)⁻¹)) fun s v => two_el hF (g s v)
  --> a : ∑ i ∈ range (tot 3) ×ˢ range (tot 3), ∑ i_1 ∈ range (tot 3) ×ˢ range (tot 3), (X2 i.1 i.2 i_1.1 i_1.2 + X2 i.2 i.1 i_1.2 i_1.1) * (120 * Gam F (ob 1 i.1) (ob 1 i.2) (ob 1 i_1.1) (ob 1 i_1.2)) ≤ ∑ s, (((PP ⋯) (Ψ s)) (Ψ s)).re + ∑ i ∈ range 6, (2 * pen i)⁻¹ * (120 * ∑ t, ∑ u, ((BB 5) (U i t u)) (U i t u))
  have b (j) (hj : j ∈ range 6) : (2*pen j)⁻¹ * ∑ t, ∑ u, BB 5 (U j t u) (U j t u) ≤ 2 * ∑ c ∈ range 13, ∑ s ∈ range (nb (am c)), gam F (uA j c s) (uA j c s) := by
    have p := fa15 hF j (mem_range.1 hj)
    --> p : 0 < pen j
    have e : pen j = ∑ i ∈ S, (Ov (uB j i.1 i.2) (uB j i.1 i.2)).re := by rw [pen_eq hF, sum_sigma']
    rw [inv_mul_le_iff₀ (by positivity), sum_sigma' (range 13)]
    --> ⊢ … ≤ 2 * pen j * (2 * ∑ x ∈ (range 13).sigma fun c => range (nb (am c)), gam F (uA j x.fst x.snd) (uA j x.fst x.snd))
    refine (ubd S (fun i => uA j i.1 i.2) (fun i => uB j i.1 i.2) F (by rwa [← e])).trans_eq ?_; rw [← e]; simp only [S]; /-> ⊢ 4 * pen j * ∑ i ∈ …, gam F (uA j i.fst i.snd) (uA j i.fst i.snd) = 2 * pen j * (2 * ∑ i ∈ (range 13).sigma fun c => range (nb (am c)), gam F (uA j i.fst i.snd) (uA j i.fst i.snd)) -/ ring
  have b := sum_le_sum b
  --> b : ∑ i ∈ range 6, (2 * pen i)⁻¹ * ∑ t, ∑ u, ((BB 5) (U i t u)) (U i t u) ≤ ∑ i ∈ range 6, 2 * ∑ c ∈ range 13, ∑ s ∈ range (nb (am c)), gam F (uA i c s) (uA i c s)
  have x : ∑ p ∈ range (tot 3), ∑ q ∈ range (tot 3), ∑ r ∈ range (tot 3), ∑ s ∈ range (tot 3), X2 q p s r * Gam F (ob 1 p) (ob 1 q) (ob 1 r) (ob 1 s) = ∑ p ∈ range (tot 3), ∑ q ∈ range (tot 3), ∑ r ∈ range (tot 3), ∑ s ∈ range (tot 3), X2 p q r s * Gam F (ob 1 p) (ob 1 q) (ob 1 r) (ob 1 s) := by
    rw [sum_comm]; refine sc fun _ _ => sc fun _ _ => ?_; rw [sum_comm]; /-> x✝³ : ℕ;  x✝² : x✝³ < tot 3;  x✝¹ : ℕ;  x✝ : x✝¹ < tot 3  ⊢ ∑ y ∈ range (tot 3), ∑ x ∈ range (tot 3), X2 x✝³ x✝¹ y x * Gam F (ob 1 x✝¹) (ob 1 x✝³) (ob 1 x) (ob 1 y) = ∑ r ∈ range (tot 3), ∑ s ∈ range (tot 3), X2 x✝³ x✝¹ r s * Gam F (ob 1 x✝³) (ob 1 x✝¹) (ob 1 r) (ob 1 s) -/ exact sc fun _ _ => sc fun _ _ => by rw [Gam_x]
  simp only [sum_product, add_mul, sum_add_distrib, mul_left_comm _ (120:ℝ), ← mul_sum] at a b
  --> a : 120 * (∑ x ∈ range (tot 3), ∑ x_1 ∈ range (tot 3), ∑ x_2 ∈ range (tot 3), ∑ x_3 ∈ range (tot 3), X2 x x_1 x_2 x_3 * Gam F (ob 1 x) (ob 1 x_1) (ob 1 x_2) (ob 1 x_3) + ∑ x ∈ range (tot 3), ∑ x_1 ∈ range (tot 3), ∑ x_2 ∈ range (tot 3), ∑ x_3 ∈ range (tot 3), X2 x_1 x x_3 x_2 * Gam F (ob 1 x) (ob 1 x_1) (ob 1 x_2) (ob 1 x_3)) ≤ ∑ s, (((PP ⋯) (Ψ s)) (Ψ s)).re + 120 * ∑ i ∈ range 6, (2 * pen i)⁻¹ * …
  --> b : … ≤ 2 * ∑ i ∈ range 6, …
  linarith
end
def sgn (p : Pm) : ℝ := (Equiv.Perm.sign p : ℤ)
lemma sgn_m (p q) : sgn (p*q) = sgn p * sgn q := by simp [sgn]
lemma sgn_s (p) : sgn p * sgn p = 1 := by rw [← sgn_m]; simp [sgn]
lemma sgn_w {i j} (h : i ≠ j) : sgn (Equiv.swap i j) = -1 := by simp [sgn, h]
lemma toFk (Ψ : Sn → NS) (a : ∀ (p : Pm) (s : Sn), pe p (Ψ (s ∘ p)) = (sgn p : ℂ) • Ψ s) : ∃ F : Fk, ∀ s x, (Ψ s).1 x = F.1 (zp s x) := by
  let T (y : Fin 7 → XX) := (Ψ fun i => (y i).1).1 fun i => (y i).2
  have Ta (p : Pm) (y : Fin 7 → XX) : T (y ∘ p) = sgn p * T y := congrArg (fun f : NS => f.1 fun i => (y i).2) (a p fun i => (y i).1)
  have Tb : Bd wn T := by
    have := Bd.sum (w := wn) univ (f := fun (s : Sn) (y : Fin 7 → XX) => (if (fun i => (y i).1) = s then 1 else 0) * (Ψ s).1 fun i => (y i).2) fun s => by
      --> s : Sn  ⊢ Bd wn fun y => (if (fun i => (y i).1) = s then 1 else 0) * ↑(Ψ s) fun i => (y i).2
      have b : Bd (fun _ => 1) fun t : Sn => if t = s then 1 else 0 := ⟨measurable_of_finite _, 1, zero_le_one, fun _ => by dsimp; /-> ⊢ ‖if x✝ = s then 1 else 0‖ ≤ 1 * 1 -/ split_ifs <;> simp⟩
      --> b : Bd (fun x => 1) fun t => if t = s then 1 else 0
      exact ((b.comp (e := fun (y : Fin 7 → XX) i => (y i).1) (by fun_prop)).mul ((Ψ s).2.2.1.comp (e := fun (y : Fin 7 → XX) i => (y i).2) (by fun_prop))).eq fun _ => one_mul _
    --> this : Bd wn fun x => ∑ i, (if (fun i => (x i).1) = i then 1 else 0) * ↑(Ψ i) fun i => (x i).2
    simpa [T] using this
  let F : Raw := fun l => if l.length = 7 then T fun i => l[i.1]?.getD default else 0
  have e (y : Fin 7 → XX) : F (.ofFn y) = T y := by simp only [F, List.length_ofFn, if_true, List.getElem?_ofFn]; /-> ⊢ (T fun i => (if h : ↑i < 7 then some (y ⟨↑i, h⟩) else none).getD default) = T y -/ simp
  refine ⟨⟨F, fun n => ?_, fun l x y k => ?_⟩, fun s x => (e fun i => (s i, x i)).symm⟩
  --> n : ℕ  ⊢ Bd wn fun v => F (List.ofFn v)
  · by_cases h : n = 7
    --> h : n = 7
    · subst h; simpa only [e] using Tb
    --> h : ¬n = 7
    · simpa [F, h] using Bd.zero
  --> l : List XX;  x y : XX;  k : List XX  ⊢ F (l ++ x :: y :: k) = -F (l ++ y :: x :: k)
  simp only [F, List.length_append, List.length_cons]; split_ifs with h; swap; /-> h : ¬l.length + (k.length + 1 + 1) = 7  ⊢ 0 = -0 -/ simp
  --> h : l.length + (k.length + 1 + 1) = 7
  --> ⊢ (T fun i => (l ++ x :: y :: k)[↑i]?.getD default) = -T fun i => (l ++ y :: x :: k)[↑i]?.getD default
  have := Ta (Equiv.swap ⟨l.length, by omega⟩ ⟨l.length+1, by omega⟩) fun i => (l ++ y::x::k)[i.1]?.getD default
  --> this : T ((fun i => (l ++ y :: x :: k)[↑i]?.getD default) ∘ ⇑(Equiv.swap ⟨l.length, ⋯⟩ ⟨l.length + 1, ⋯⟩)) = ↑(sgn (Equiv.swap ⟨l.length, ⋯⟩ ⟨l.length + 1, ⋯⟩)) * T fun i => (l ++ y :: x :: k)[↑i]?.getD default
  rw [sgn_w (by simp)] at this; simp only [Complex.ofReal_neg, Complex.ofReal_one, neg_one_mul] at this
  --> this : T ((fun i => (l ++ y :: x :: k)[↑i]?.getD default) ∘ ⇑(Equiv.swap ⟨l.length, ⋯⟩ ⟨l.length + 1, ⋯⟩)) = -T fun i => (l ++ y :: x :: k)[↑i]?.getD default
  rw [← this]; refine congrArg T (funext fun i => ?_)
  --> i : Fin 7  ⊢ … = ((fun i => …) ∘ ⇑(Equiv.swap ⟨l.length, ⋯⟩ ⟨l.length + 1, ⋯⟩)) i
  simp only [Function.comp, Equiv.swap_apply_def, Fin.ext_iff]; split_ifs with u v
  --> u : ↑i = l.length
  --> ⊢ (l ++ x :: y :: k)[↑i]?.getD default = (l ++ y :: x :: k)[↑⟨l.length + 1, ⋯⟩]?.getD default
  · simp [u]
  --> u : ¬↑i = l.length;  v : ↑i = l.length + 1
  --> ⊢ (l ++ x :: y :: k)[↑i]?.getD default = (l ++ y :: x :: k)[↑⟨l.length, ⋯⟩]?.getD default
  · simp [v]
  --> u : ¬↑i = l.length;  v : ¬↑i = l.length + 1
  --> ⊢ (l ++ x :: y :: k)[↑i]?.getD default = (l ++ y :: x :: k)[↑i]?.getD default
  · simp only [List.getElem?_append]; split_ifs; /-> h✝ : ↑i < l.length  ⊢ l[↑i]?.getD default = l[↑i]?.getD default -/ rfl
    --> h✝ : ¬↑i < l.length
    --> ⊢ (x :: y :: k)[↑i - l.length]?.getD default = (y :: x :: k)[↑i - l.length]?.getD default
    rw [show i.1 - l.length = (i.1 - l.length - 2) + 1 + 1 by omega]; /-> ⊢ (x :: y :: k)[↑i - l.length - 2 + 1 + 1]?.getD default = (y :: x :: k)[↑i - l.length - 2 + 1 + 1]?.getD default -/ rfl
lemma lowA (hF : Facts) (Ψ : Sn → NS) (a : ∀ (p : Pm) (s : Sn), pe p (Ψ (s ∘ p)) = (sgn p : ℂ) • Ψ s) (c : ∀ s, HasCompactSupport (Ψ s).1) : 0 ≤ ∑ s, (En (7*2.42+X0) (Ψ s) (Ψ s)).re := by
  obtain ⟨F, h⟩ := toFk Ψ a
  --> F : Fk;  h : ∀ (s : Sn) (x : Cf 7), ↑(Ψ s) x = ↑F (zp s x)
  have sy (p : Pm) (B C : Sq NS) (e : ∀ f, B (pe p f) (pe p f) = C f f) : ∑ s, (B (Ψ s) (Ψ s)).re = ∑ s, (C (Ψ s) (Ψ s)).re :=
    Fintype.sum_bijective _ p.bijective.comp_right _ _ fun s => by rw [← e, a, Sq.ss, sgn_s]; /-> p : Pm;  B C : Sq ↥NS;  e : ∀ (f : ↥NS), (B ((pe p) f)) ((pe p) f) = (C f) f;  s : Fin 7 → Bool  ⊢ ((B (Ψ s)) (Ψ s)).re = (↑1 * (B (Ψ s)) (Ψ s)).re -/ simp
  have e1 (i) := sy (Equiv.swap 0 i) (E1 i) (E1 0) fun f => by simpa using E1_p (Equiv.swap 0 i) 0 f f
  --> e1 : ∀ (i : Fin 7), ∑ s, (((E1 i) (Ψ s)) (Ψ s)).re = ∑ s, (((E1 0) (Ψ s)) (Ψ s)).re
  have e2 (i) : ∑ s, ∑ j ∈ Iio i, (PP (Wg2 i j) (Ψ s) (Ψ s)).re = i.1 * ∑ s, (PP (Wg2 0 1) (Ψ s) (Ψ s)).re := by
    rw [sum_comm, ← Fin.card_Iio, ← nsmul_eq_mul, ← sum_const]; refine sum_congr rfl fun j hj => ?_
    --> j : Fin 7;  hj : j ∈ Iio i  ⊢ ∑ x, (((PP ⋯) (Ψ x)) (Ψ x)).re = ∑ s, (((PP ⋯) (Ψ s)) (Ψ s)).re
    obtain ⟨p, rfl, rfl⟩ := perm2 (mem_Iio.1 hj).ne'; /-> p : Pm;  hj : p 1 ∈ Iio (p 0) -/ exact sy p _ _ fun f => E2_p ..
  have l0 := low0 hF Ψ F h; have l1 := low1 hF Ψ F h c; have l2 := low2 hF Ψ F h
  --> l0 : ∑ s, (((PP Wg0) (Ψ s)) (Ψ s)).re = 5040 * ((BB 7) F) F
  --> l1 : 720 * (∑ p ∈ range (tot 3), ∑ q ∈ range (tot 3), hO p q * gam F (ob 1 p) (ob 1 q) + ∑ j ∈ range 6, ∑ c ∈ range 13, ∑ s ∈ range (nb (am c)), gam F (uA j c s) (uA j c s)) ≤ ∑ s, (((E1 0) (Ψ s)) (Ψ s)).re + 2.42 * ∑ s, (((PP Wg0) (Ψ s)) (Ψ s)).re
  --> l2 : 240 * (∑ p ∈ range (tot 3), ∑ q ∈ range (tot 3), ∑ r ∈ range (tot 3), ∑ s ∈ range (tot 3), X2 p q r s * Gam F (ob 1 p) (ob 1 q) (ob 1 r) (ob 1 s) - ∑ j ∈ range 6, ∑ c ∈ range 13, ∑ s ∈ range (nb (am c)), gam F (uA j c s) (uA j c s)) ≤ ∑ s, (((PP ⋯) (Ψ s)) (Ψ s)).re
  have S := sos hF (fun p => ob 1 p) (fun p q => by rw [ob_on hF (s := 1) (by simp) _ p.2 _ q.2]; simp only [dl, Fin.val_inj, Nat.cast_ite, Nat.cast_one, Nat.cast_zero]) (fun p hp => (fa0 hF 3 (by simp) p hp).1) (fa18 hF) F
  --> S : 0 ≤ ∑ p, ∑ q, ∑ r, ∑ s, X2 ↑p ↑q ↑r ↑s * Gam F (ob 1 ↑p) (ob 1 ↑q) (ob 1 ↑r) (ob 1 ↑s) + ∑ p, ∑ q, X1 ↑p ↑q * gam F (ob 1 ↑p) (ob 1 ↑q) + X0 * ((BB 7) F) F
  have P (t) := (HI.sum (∅ : Finset ℕ) fun _ => BB_sp 6 F F).le (HI.sum (range (tot 3)) fun p => HI.sum (range (tot 3)) fun q => (BB_sp 6 (aa (ob 1 p) t F) (aa (ob 1 q) t F)).mul (hO p q - X1 p q))
    fun s x => qf_psd (fa19 hF) fun p => (aa (ob 1 p) t F).1 (zp s x)
  --> P : ∀ (t : Bool), ∑ i ∈ ∅, ↑(Nat.factorial 6) * ((BB 6) F) F ≤ ∑ i ∈ range (tot 3), ∑ i_1 ∈ range (tot 3), (hO i i_1 - X1 i i_1) * (↑(Nat.factorial 6) * ((BB 6) ((aa (ob 1 i) t) F)) ((aa (ob 1 i_1) t) F))
  simp only [sum_empty, show ((6:ℕ).factorial : ℝ) = 720 by norm_num [Nat.factorial], mul_left_comm _ (720:ℝ), ← mul_sum] at P
  --> P : ∀ (t : Bool), 720 * 0 ≤ 720 * ∑ i ∈ range (tot 3), ∑ i_1 ∈ range (tot 3), (hO i i_1 - X1 i i_1) * …
  simp only [En_ap, Complex.add_re, Complex.re_ofReal_mul, Complex.re_sum]; rw [sum_add_distrib, sum_comm, ← mul_sum, l0]
  --> ⊢ 0 ≤ (7 * 2.42 + X0) * (5040 * ((BB 7) F) F) + ∑ y, ∑ x, ((((E1 y) (Ψ x)) (Ψ x)).re + ∑ i < y, (((PP ⋯) (Ψ x)) (Ψ x)).re)
  rw [sum_congr rfl fun i _ => sum_add_distrib.trans (congrArg₂ (·+·) (e1 i) (e2 i)), Fin.sum_univ_seven]
  simp only [sum_range (n := tot 3), gam, Fintype.sum_bool, mul_add, sub_mul, sum_add_distrib, sum_sub_distrib] at l1 l2 S P
  --> l2 : 240 * (∑ i, ∑ i_1, ∑ i_2, ∑ i_3, X2 ↑i ↑i_1 ↑i_2 ↑i_3 * Gam F (ob 1 ↑i) (ob 1 ↑i_1) (ob 1 ↑i_2) (ob 1 ↑i_3) - (∑ x ∈ range 6, ∑ x_1 ∈ range 13, ∑ x_2 ∈ range (nb (am x_1)), ((BB 6) ((aa (uA x x_1 x_2) true) F)) ((aa (uA x x_1 x_2) true) F) + ∑ x ∈ range 6, ∑ x_1 ∈ range 13, ∑ x_2 ∈ range (nb (am x_1)), ((BB 6) ((aa (uA x x_1 x_2) false) F)) ((aa (uA x x_1 x_2) false) F))) ≤ ∑ s, (((PP ⋯) (Ψ s)) (Ψ s)).re
  --> S : 0 ≤ … + (∑ x, ∑ x_1, X1 ↑x ↑x_1 * ((BB 6) ((aa (ob 1 ↑x) true) F)) ((aa (ob 1 ↑x_1) true) F) + ∑ x, ∑ x_1, X1 ↑x ↑x_1 * ((BB 6) ((aa (ob 1 ↑x) false) F)) ((aa (ob 1 ↑x_1) false) F)) + X0 * ((BB 7) F) F
  --> P : ∀ (t : Bool), 720 * 0 ≤ 720 * (∑ x, ∑ x_1, hO ↑x ↑x_1 * ((BB 6) ((aa (ob 1 ↑x) t) F)) ((aa (ob 1 ↑x_1) t) F) - ∑ x, ∑ x_1, X1 ↑x ↑x_1 * ((BB 6) ((aa (ob 1 ↑x) t) F)) ((aa (ob 1 ↑x_1) t) F))
  --> ⊢ (long)
  norm_num; linarith [P true, P false]
def s0 : Sn := fun i => i.1 < 4
lemma stab {f} (h : Pa f) (p : Pm) : s0 ∘ p = s0 → pe p f = (sgn p : ℂ) • f := by
  induction n : p.support.card using Nat.strong_induction_on generalizing p with | _ m ih =>
  --> m : ℕ
  --> ih : ∀ m_1 < m, ∀ (p : Pm), #(Equiv.Perm.support p) = m_1 → s0 ∘ ⇑p = s0 → (pe p) f = ↑(sgn p) • f
  --> n : #(Equiv.Perm.support p) = m
  intro e
  --> e : s0 ∘ ⇑p = s0
  by_cases o : p = 1; subst o; simp [sgn]; /-> n : #(Equiv.Perm.support 1) = m;  e : s0 ∘ ⇑1 = s0  ⊢ (pe 1) f = f -/ rfl
  --> o : ¬p = 1
  obtain ⟨i, hi⟩ : ∃ i, p i ≠ i := by simpa [Equiv.ext_iff] using o
  have k (j) : s0 (p j) = s0 j := congrFun e j
  have a := ih _ ((Equiv.Perm.card_support_swap_mul hi).trans_eq n) (Equiv.swap i (p i) * p) rfl (funext fun j => (Equiv.apply_swap_eq_self (k i).symm (p j)).trans (k j))
  --> a : (pe (Equiv.swap i (p i) * p)) f = ↑(sgn (Equiv.swap i (p i) * p)) • f
  have b := congrArg (pe (Equiv.swap i (p i))) a
  --> b : (pe (Equiv.swap i (p i))) ((pe (Equiv.swap i (p i) * p)) f) = (pe (Equiv.swap i (p i))) (↑(sgn (Equiv.swap i (p i) * p)) • f)
  rw [← pe_mul, Equiv.swap_mul_self_mul, map_smul, h _ _ hi.symm (by simpa [s0] using (k i).symm), sgn_m, sgn_w hi.symm] at b
  --> b : (pe p) f = ↑(-1 * sgn p) • -f
  rw [b]; push_cast; /-> ⊢ (-1 * ↑(sgn p)) • -f = ↑(sgn p) • f -/ module
theorem lowerB (hF : Facts) (ψ) (h : Mol.IsState ψ) : 28/2.7 - 7*2.42 - X0 ≤ Mol.energy ψ := by
  obtain ⟨d, c, P, N⟩ := h
  --> d : ContDiff ℝ (↑⊤) ψ;  c : HasCompactSupport ψ;  P : Mol.Allowed ψ
  --> N : ∫ (x : Fin 7 → Space), ψ x ^ 2 = 1
  have E := En_r ψ d (ofR ψ d c) rfl (28/2.7 - (7*2.42+X0))
  --> E : (((En (28 / 2.7 - (28 / 2.7 - (7 * 2.42 + X0)))) (ofR ψ d c)) (ofR ψ d c)).re = Mol.energy ψ - (28 / 2.7 - (7 * 2.42 + X0)) * ∫ (x : Cf 7), ψ x ^ 2
  have pa : Pa (ofR ψ d c) := fun i j a b => by ext x; /-> i j : Fin 7;  a : i ≠ j;  b : ↑i < 4 ↔ ↑j < 4;  x : Cf 7  ⊢ ↑((pe (Equiv.swap i j)) (ofR ψ d c)) x = ↑(-ofR ψ d c) x -/ simp [pe_ap, ofR, P i j a b x]
  have cs : HasCompactSupport (ofR ψ d c).1 := c.comp_left Complex.ofReal_zero
  rw [N, sub_sub_cancel] at E; generalize ofR ψ d c = f at *
  --> f : ↥NS;  E : (((En (7 * 2.42 + X0)) f) f).re = Mol.energy ψ - (28 / 2.7 - (7 * 2.42 + X0)) * 1
  --> pa : Pa f;  cs : HasCompactSupport ↑f
  have ex (s : Sn) : ∃ g : NS, (∀ p : Pm, s ∘ p = s0 → g = (sgn p : ℂ) • pe p f) ∧ (g = 0 ∨ ∃ p : Pm, s ∘ p = s0) := by
    rcases Classical.em (∃ p : Pm, s ∘ p = s0) with ⟨p, h⟩|h
    --> p : Pm;  h : s ∘ ⇑p = s0
    · refine ⟨(sgn p : ℂ) • pe p f, fun q k => ?_, .inr ⟨p, h⟩⟩
      --> q : Pm;  k : s ∘ ⇑q = s0  ⊢ ↑(sgn p) • (pe p) f = ↑(sgn q) • (pe q) f
      obtain ⟨r, rfl⟩ := mul_left_surjective p q
      --> r : Pm;  k : s ∘ ⇑((fun x => p * x) r) = s0
      --> ⊢ ↑(sgn p) • (pe p) f = ↑(sgn ((fun x => p * x) r)) • (pe ((fun x => p * x) r)) f
      rw [pe_mul, stab pa r (by nth_rw 1 [← h]; exact k), map_smul, smul_smul, ← Complex.ofReal_mul, sgn_m, mul_assoc, sgn_s, mul_one]
    --> h : ¬∃ p, s ∘ ⇑p = s0
    · exact ⟨0, fun p k => (h ⟨p, k⟩).elim, .inl rfl⟩
  choose Ψ a b using ex
  --> Ψ : Sn → ↥NS;  a : ∀ (s : Sn) (p : Pm), s ∘ ⇑p = s0 → Ψ s = ↑(sgn p) • (pe p) f
  --> b : ∀ (s : Sn), Ψ s = 0 ∨ ∃ p, s ∘ ⇑p = s0
  have L := lowA hF Ψ (fun p s => by
    --> p : Pm;  s : Sn  ⊢ (pe p) (Ψ (s ∘ ⇑p)) = ↑(sgn p) • Ψ s
    have k (q : Pm) (h : (s ∘ p) ∘ q = s0) : pe p (Ψ (s ∘ p)) = (sgn p : ℂ) • Ψ s := by
      rw [a _ q h, a s (p*q) h, map_smul, smul_smul, ← Complex.ofReal_mul, sgn_m, ← mul_assoc, sgn_s, one_mul, pe_mul]
    obtain u|⟨q, h⟩ := b (s ∘ p); swap; /-> q : Pm;  h : (s ∘ ⇑p) ∘ ⇑q = s0 -/ exact k q h
    --> u : Ψ (s ∘ ⇑p) = 0
    obtain v|⟨q, h⟩ := b s; /-> v : Ψ s = 0 -/ simp [u, v]
    --> q : Pm;  h : s ∘ ⇑q = s0
    obtain ⟨r, rfl⟩ := mul_left_surjective p q; exact k r h) fun s => by
    --> s : Sn  ⊢ HasCompactSupport ↑(Ψ s)
    obtain v|⟨q, h⟩ := b s
    --> v : Ψ s = 0
    · rw [v]; /-> ⊢ HasCompactSupport ↑0 -/ exact .zero
    --> q : Pm;  h : s ∘ ⇑q = s0
    · rw [a s q h]; /-> ⊢ HasCompactSupport ↑(↑(sgn q) • (pe q) f) -/ exact (cs.comp_homeomorph (Homeomorph.piCongrLeft (Y := fun _ => Space) q).symm).mul_left (f := fun _ => (sgn q : ℂ))
  --> L : 0 ≤ ∑ s, (((En (7 * 2.42 + X0)) (Ψ s)) (Ψ s)).re
  by_contra! n
  --> n : Mol.energy ψ < 28 / 2.7 - 7 * 2.42 - X0  ⊢ False
  have k (s : Sn) (q : Pm) (h : s ∘ q = s0) : (En (7*2.42+X0) (Ψ s) (Ψ s)).re < 0 := by rw [a s q h, Sq.ss, sgn_s, En_p, Complex.re_ofReal_mul]; /-> ⊢ 1 * (((En (7 * 2.42 + X0)) f) f).re < 0 -/ linarith
  refine L.not_gt (sum_neg' (fun s _ => ?_) ⟨s0, mem_univ _, k s0 1 rfl⟩)
  --> s : Sn;  x✝ : s ∈ univ  ⊢ (((En (7 * 2.42 + X0)) (Ψ s)) (Ψ s)).re ≤ 0
  obtain v|⟨q, h⟩ := b s; simp [v]; /-> q : Pm;  h : s ∘ ⇑q = s0 -/ exact (k s q h).le
end

theorem main : Facts → Claim (-65.355243) ∧ ¬Claim (-65.248034) := by
  intro hF
  --> hF : Facts
  have h := fa21 hF
  --> h : 28 / 2.7 - 7 * 2.42 - Numerics.X0 ≥ -65.355243 ∧ Numerics.eU ≤ -65.248034
  have L : ∀ e ∈ Mol.energy '' {ψ | Mol.IsState ψ}, (-65.355243 : ℝ) ≤ e := by
    rintro _ ⟨ψ, k, rfl⟩; /-> ψ : (Fin 7 → Space) → ℝ;  k : ψ ∈ {ψ | Mol.IsState ψ}  ⊢ -65.355243 ≤ Mol.energy ψ -/ linarith [lowerB hF ψ k, h.1]
  refine ⟨Real.le_sInf L (by norm_num), fun c => upperB hF fun ψ k => ?_⟩
  --> c : Claim (-65.248034);  ψ : (Fin 7 → Space) → ℝ;  k : Mol.IsState ψ  ⊢ Numerics.eU ≤ Mol.energy ψ
  have q : quantity ≤ Mol.energy ψ := csInf_le ⟨_, L⟩ ⟨ψ, k, rfl⟩
  unfold Claim at c; /-> c : -65.248034 ≤ quantity -/ linarith [h.2]
```
